# A jellium drop of charge 18: bounds proved in Lean

## Problem

I want rigorous lower and upper bounds on the ground-state energy of a drop of metal in the jellium model, in hartree. A positive charge of 18 is spread evenly over a ball of radius 10.3 bohr. There are 17 nonrelativistic electrons, which may leave the ball. The energy includes the Coulomb interactions between all the charges, and the ball's own electrostatic energy.

## Result

The exact value is between -1.215202 and -0.970543. The bounds differ by 20% of the size of the lower one.

## The claim in Lean 4

```lean
import Mathlib

open MeasureTheory

abbrev Space := EuclideanSpace ℝ (Fin 3)

/-- `N` quantum particles: their masses, their potential energy, and a condition on their wave function. -/
structure Particles (N : ℕ) where
  mass : Fin N → ℝ
  potential : (Fin N → Space) → ℝ
  Allowed : ((Fin N → Space) → ℝ) → Prop

def Particles.IsState {N : ℕ} (S : Particles N) (ψ : (Fin N → Space) → ℝ) : Prop :=
  ContDiff ℝ (⊤ : ℕ∞) ψ ∧ HasCompactSupport ψ ∧ S.Allowed ψ ∧ ∫ x, ψ x ^ 2 = 1

noncomputable def kinetic {N : ℕ} (mass : Fin N → ℝ) (ψ : (Fin N → Space) → ℝ)
    (x : Fin N → Space) : ℝ :=
  ∑ i, ∑ k, fderiv ℝ ψ x (Pi.single i (EuclideanSpace.single k 1)) ^ 2 / (2 * mass i)

noncomputable def Particles.energy {N : ℕ} (S : Particles N) (ψ : (Fin N → Space) → ℝ) : ℝ :=
  ∫ x, (kinetic S.mass ψ x + S.potential x * ψ x ^ 2)

noncomputable def Particles.groundEnergy {N : ℕ} (S : Particles N) : ℝ :=
  sInf (S.energy '' {ψ | S.IsState ψ})

/-- The Pauli principle for electrons, of which the first `up` have spin up and the rest spin down. -/
def Pauli {N : ℕ} (up : ℕ) (ψ : (Fin N → Space) → ℝ) : Prop :=
  ∀ i j : Fin N, i ≠ j → (i.val < up ↔ j.val < up) → ∀ x, ψ (x ∘ Equiv.swap i j) = -ψ x

/-- The Coulomb energy of electrons at `x`, among nuclei given as (charge, position). -/
noncomputable def coulomb {N : ℕ} (nuclei : List (ℝ × Space)) (x : Fin N → Space) : ℝ :=
  ∑ i, ((∑ j ∈ Finset.Iio i, 1 / ‖x i - x j‖) - (nuclei.map fun n => n.1 / ‖x i - n.2‖).sum)

/-- The Coulomb repulsion of the nuclei, with each pair counted once. -/
noncomputable def nuclearRepulsion : List (ℝ × Space) → ℝ
  | [] => 0
  | n :: rest => (rest.map fun m => n.1 * m.1 / ‖n.2 - m.2‖).sum + nuclearRepulsion rest

/-- `N` electrons, `up` of them with spin up, among fixed nuclei. -/
noncomputable def molecule (N up : ℕ) (nuclei : List (ℝ × Space)) : Particles N where
  mass _ := 1
  potential x := coulomb nuclei x + nuclearRepulsion nuclei
  Allowed := Pauli up

/-- The same particles, with a further condition on their wave function. -/
def Particles.restrict {N : ℕ} (S : Particles N) (P : ((Fin N → Space) → ℝ) → Prop) : Particles N :=
  { S with Allowed := fun ψ => S.Allowed ψ ∧ P ψ }

/-- The same particles, with `V` added to their potential energy. -/
def Particles.perturb {N : ℕ} (S : Particles N) (V : (Fin N → Space) → ℝ) : Particles N :=
  { S with potential := fun x => S.potential x + V x }

/-- The energy levels, by the min-max principle. They are counted from 0, with multiplicity. -/
noncomputable def Particles.level {N : ℕ} (S : Particles N) (k : ℕ) : ℝ :=
  sInf {E | ∃ ψ : Fin (k + 1) → (Fin N → Space) → ℝ, ∀ c : Fin (k + 1) → ℝ, ∑ a, c a ^ 2 = 1 →
    S.IsState (∑ a, c a • ψ a) ∧ S.energy (∑ a, c a • ψ a) ≤ E}

noncomputable def mean {N : ℕ} (f ψ : (Fin N → Space) → ℝ) : ℝ :=
  ∫ x, f x * ψ x ^ 2

/-- The value of `A` in the ground state, or its least value if there are several: the lower limit of
`A ψ` as the energy of `ψ` tends to the lowest. -/
noncomputable def Particles.groundValue {N : ℕ} (S : Particles N) (A : ((Fin N → Space) → ℝ) → ℝ) : ℝ :=
  sSup {a | ∃ ε > 0, ∀ ψ, S.IsState ψ → S.energy ψ ≤ S.groundEnergy + ε → a ≤ A ψ}

/-- The energy of the nuclei, and of electrons at `x`, in an external electrostatic potential `φ`. -/
noncomputable def electrostatic {N : ℕ} (φ : Space → ℝ) (nuclei : List (ℝ × Space))
    (x : Fin N → Space) : ℝ :=
  (nuclei.map fun n => n.1 * φ n.2).sum - ∑ i, φ (x i)

/-- The electrostatic potential of a charge `Q`, spread evenly over a ball of radius `R`. -/
noncomputable def ballPotential (Q R : ℝ) (r : Space) : ℝ :=
  if ‖r‖ < R then Q * (3 * R ^ 2 - ‖r‖ ^ 2) / (2 * R ^ 3) else Q / ‖r‖

noncomputable def quantity : ℝ :=
  ((molecule 17 9 []).perturb (electrostatic (ballPotential 18 10.3) [])).groundEnergy +
    3 * 18 ^ 2 / (5 * 10.3)

def Claim (bound : ℝ) : Prop :=
  bound ≤ quantity
```

## Numerical facts

These assertions were checked in ball arithmetic. The proof assumes them, as the proposition `Facts` about exact real numbers, with their definitions in the namespace `Numerics`. A body of `...` stands for an array in the certificate.

```python
bits = 320
# Sizes. Lengths are in units of bs(0) (lower bound) or bs(1) (upper bound).
def no(w: Nat) -> Nat: ...
def od(w: Nat) -> Nat: ...
def bs(w: Nat) -> Real: ...
def nl() -> Nat: ...
def ns() -> Nat: ...
def nP() -> Nat: ...
def nJ() -> Nat: ...
def nR() -> Nat: ...
def nk() -> Nat: ...
def mx() -> Nat: ...
def md() -> Nat: ...
def mo_() -> Nat: ...
tiny = 1 / real(10) ** 60
nD = 26
# ---- Monomials, in eight parity classes, ordered by degree
def ex(s: Nat, i: Nat, d: Nat) -> Nat: ...
def idx(a: Nat, b: Nat, c: Nat) -> Nat: ...
def sz(s: Nat, D: Nat) -> Nat: ...
def xr(s: Nat, t: Nat) -> Nat:
    return (s + t) % 2 + 2 * ((s // 2 + t // 2) % 2) + 4 * ((s // 4 + t // 4) % 2)
def cl(a: Nat, b: Nat, c: Nat) -> Nat:
    return a % 2 + 2 * (b % 2) + 4 * (c % 2)
def de(s: Nat, i: Nat) -> Nat:
    return ex(s,i,0) + ex(s,i,1) + ex(s,i,2)
assert all(cl(ex(s,i,0),ex(s,i,1),ex(s,i,2)) == s and de(s,i) <= D and idx(ex(s,i,0),ex(s,i,1),ex(s,i,2)) == i for s in range(8) for D in range(nD+1) for i in range(sz(s,D)))
assert all(D < a+b+c or (idx(a,b,c) < sz(cl(a,b,c),D) and ex(cl(a,b,c),idx(a,b,c),0) == a and ex(cl(a,b,c),idx(a,b,c),1) == b and ex(cl(a,b,c),idx(a,b,c),2) == c) for D in range(nD+1) for a in range(D+1) for b in range(D+1) for c in range(D+1))
assert 0 < no(0) and no(0) <= 400 and nJ() <= 50 and 0 < nJ() and nP() <= nD and 0 < nP() and 2*od(0) <= nD and 2*od(1) <= nD and 0 < bs(0) and 0 < bs(1) and 9 <= no(1)
assert all(sz(s,2*od(0)) <= 1000 and sz(s,od(0)) <= sz(s,nP()) for s in range(8))
def gs(w: Nat) -> Real:
    return 0.5 if w == 0 else 1 if w == 1 else 2
@table(3,70)
def gm(w: Nat, n: Nat) -> Real:
    return sqrt(pi/gs(w)) if n == 0 else 0 if n == 1 else real(n-1)*gm(w,n-2)/(2*gs(w))
@table(30,30,30)
def ww(a: Nat, b: Nat, c: Nat) -> Real:
    return sum(choose(a,i)*choose(b,j)*(1/2)**i*(-1/2)**j*gm(2,a-i+(b-j))*gm(0,i+j) if i+j == 2*c else 0 for i in range(a+1) for j in range(b+1))
def g3(s: Nat, i: Nat, j: Nat) -> Real:
    return gm(1,ex(s,i,0)+ex(s,j,0))*gm(1,ex(s,i,1)+ex(s,j,1))*gm(1,ex(s,i,2)+ex(s,j,2))
# ---- Gaussian sums, and step functions on a radial grid
def cf(w: Nat, k: Nat) -> Real: ...
def ca(w: Nat, k: Nat) -> Real: ...
def rg(j: Nat) -> Real: ...
def eps() -> Real: ...
def lam() -> Real: ...
def be() -> Real: ...
def sh_() -> Real: ...
assert all(0 < ca(w,k) for w in range(2) for k in range(nk()))
assert rg(0) == 0 and all(0 <= rg(j) and rg(j) < rg(j+1) for j in range(nR())) and 0 < rg(nR())
assert 0 <= be() and 0.5 <= sh_() and sh_() < 1
@table(2,2,nk(),nk())
def kc(v: Nat, w: Nat, k: Nat, l: Nat) -> Real:
    return cf(v,k)*sqrt(pi/(ca(v,k)+ca(w,l)))**3*cf(w,l)
@table(2,2,nk(),nk())
def ka(v: Nat, w: Nat, k: Nat, l: Nat) -> Real:
    return ca(v,k)*ca(w,l)/(ca(v,k)+ca(w,l))
def ub(w: Nat, c:Real, j: Nat) -> Real:
    @table(nk(),nk())
    def e(k: Nat, l: Nat) -> Real:
        return exp(-ka(0,w,k,l)*rg(j)**2)
    return sum(c*kc(0,w,k,l)*e(k,l) for k in range(nk()) for l in range(nk())) + max(0,-sum(c*kc(0,w,k,l)*ka(0,w,k,l)*e(k,l) for k in range(nk()) for l in range(nk())))*(rg(j+1)**2-rg(j)**2) + sum(abs(c*kc(0,w,k,l))*ka(0,w,k,l)**2*e(k,l) for k in range(nk()) for l in range(nk()))*(rg(j+1)**2-rg(j)**2)**2 if j < nR() else sum(abs(c*kc(0,w,k,l))*e(k,l) for k in range(nk()) for l in range(nk()))
def vb(r:Real) -> Real:
    return 18*(3*10.3**2-r**2)/(2*10.3**3) if r < 10.3 else 18/r
def th(j: Nat) -> Real:
    return exp(-(1-sh_())*rg(j)**2)
@table(3,nR()+1)
def wv(w: Nat, j: Nat) -> Real:
    return (1/(bs(0)*rg(j+1)) if j < nR() else 0) - ub(0,1,j) + eps() if w == 0 else -ub(1,-1,j) - vb(bs(0)*rg(j)) - lam() + be()*(th(j+1)*(2*sh_()*real(nP()+1)+3*(2*sh_()-1)) - (2*sh_()-1)*(rg(j+1)**2*th(j)) if j < nR() else -(2*sh_()-1)*(2/((1-sh_())**2*rg(j)**2))) if w == 1 else 1/(2*bs(0)**2) - be()*th(j)
assert all(0 < wv(w,j) and wv(w,j) <= 1000000 for w in range(3) for j in range(nR()+1))
def ind(w: Nat, r:Real, n: Nat, m: Nat) -> Real:
    return 2*(r**(2*(n+m)+3)*boys(n+m+1,gs(w)*r**2))/gm(w,2*n+2)
@table(2,nR(),nP()+1)
def indt(w: Nat, j: Nat, n: Nat) -> Real:
    return ind(w,rg(j+1),n,0)
@table(3,nP()+1)
def fm(w: Nat, n: Nat) -> Real:
    return 1/wv(w,nR()) + sum((1/wv(w,j)-1/wv(w,j+1))*indt(min(w,1),j,n) for j in range(nR()))
def tk(s:Real, r:Real, n: Nat) -> Real:
    return exp(-s*r**2)/(2*s) if n == 0 else (2*real(n)*tk(s,r,n-1)+r**(2*n)*exp(-s*r**2))/(2*s)
@table(2,nP()+1)
def f2(w: Nat, n: Nat) -> Real:
    return fm(0,n) if w == 0 else 1/bs(1)*(2*tk(gs(0),0,n)/gm(0,2*n+2))
@table(2,8,mx(),mx())
def jj(w: Nat, s: Nat, i: Nat, j: Nat) -> Real:
    return sum(ww(ex(s,i,0),ex(s,j,0),a)*sum(ww(ex(s,i,1),ex(s,j,1),b)*sum(ww(ex(s,i,2),ex(s,j,2),c)*f2(w,a+b+c) for c in range((ex(s,i,2)+ex(s,j,2))//2+1)) for b in range((ex(s,i,1)+ex(s,j,1))//2+1)) for a in range((ex(s,i,0)+ex(s,j,0))//2+1)) if i < sz(s,2*od(w)) and j < sz(s,2*od(w)) else 0
# ---- Solid harmonics and oscillator functions. The proof assumes nothing about them.
def m1(n: Nat) -> Real:
    return 1 if n % 2 == 0 else -1
@table(110)
def fa(n: Nat) -> Real:
    return factorial(n)
def ycl(l: Nat, M: Nat) -> Nat: ...
def yraw(l: Nat, m: Nat, n: Nat, a: Nat, b: Nat) -> Real:
    return sqrt((1 if m == 0 else 2)*fa(l-m)/fa(l+m))/real(2)**l*sum(m1(k)*choose(l,k)*choose(2*l-2*k,l)*fa(l-2*k)/fa(l-2*k-m)*choose(k+n,(a+b-m)//2) for k in range((l-m)//2+1))*sum(choose((a+b-m)//2,t)*choose(m,b-2*t)*m1((b-2*t)//2) for t in range(b//2+1)) if m <= a+b else 0
@table(nP()+1,2*nP()+1,mx())
def yh(l: Nat, M: Nat, i: Nat) -> Real:
    return yraw(l,(M+1)//2,(de(ycl(l,M),i)-l)//2,ex(ycl(l,M),i,0),ex(ycl(l,M),i,1)) if M <= 2*l and l <= de(ycl(l,M),i) else 0
def gh(n: Nat) -> Real:
    return fa(2*n)/real(4)**n/fa(n)*sqrt(pi)
@table(nP()+1,14,14)
def orad(l: Nat, n: Nat, k: Nat) -> Real:
    return m1(n+k)*sqrt(2*fa(n)*gh(n+l+1)*(2*l+1)/(4*pi))/(fa(n-k)*fa(k)*gh(k+l+1)) if k <= n else 0
def sh(p: Nat) -> Nat: ...
def an(p: Nat) -> Nat: ...
def sl(a: Nat) -> Nat: ...
def sn(a: Nat) -> Nat: ...
def off(a: Nat) -> Nat: ...
def al(u: Nat) -> Nat: ...
def am(u: Nat) -> Nat: ...
def aM(u: Nat) -> Nat: ...
def oc(w: Nat, p: Nat) -> Nat: ...
def uo(p: Nat, i: Nat) -> Real: ...
@table(2,mo_(),60)
def raw(w: Nat, p: Nat, i: Nat) -> Real:
    return 0 if no(w) <= p else uo(p,i) if w == 1 else orad(sl(sh(p)),sn(sh(p)),(de(oc(0,p),i)-sl(sh(p)))//2)*yh(sl(sh(p)),aM(an(p)),i)
# ---- Orbitals, by Gram-Schmidt
assert all(oc(w,p) < 8 for w in range(2) for p in range(no(w)))
@table(8,60,60)
def g3t(s: Nat, i: Nat, j: Nat) -> Real:
    return g3(s,i,j)
@table(2,mo_(),mo_())
def ov(w: Nat, p: Nat, q: Nat) -> Real:
    return sum(raw(w,p,i)*g3t(oc(w,p),i,j)*raw(w,q,j) for i in range(sz(oc(w,p),od(w))) for j in range(sz(oc(w,p),od(w)))) if oc(w,p) == oc(w,q) and p < no(w) and q < no(w) else 0
@table(2,2*mo_(),mo_())
def gt(w: Nat, r: Nat, j: Nat) -> Real:
    return 0 if no(w) <= r//2 else (sum(ov(w,r//2,k)*gt(w,2*j+1,k) for k in range(no(w)))/sum(ov(w,j,k)*gt(w,2*j+1,k) for k in range(no(w))) if j < r//2 else 0) if r % 2 == 0 else (1 if r//2 == j else 0) - sum(gt(w,r-1,q)*gt(w,2*q+1,j) for q in range(r//2))
def gn(w: Nat, p: Nat) -> Real:
    return sum(ov(w,p,k)*gt(w,2*p+1,k) for k in range(no(w)))
assert all(0 < gn(w,p) and all(oc(w,q) == oc(w,p) or gt(w,2*p+1,q) == 0 for q in range(no(w))) for w in range(2) for p in range(no(w)))
@table(2,mo_(),60)
def orb(w: Nat, p: Nat, i: Nat) -> Real:
    return sum(gt(w,2*p+1,q)*raw(w,q,i) for q in range(no(w)))/sqrt(gn(w,p)) if p < no(w) else 0
def dens(w: Nat, p: Nat, r: Nat, j: Nat) -> Real:
    s = oc(w,p)
    t = xr(s,oc(w,r))
    return sum(orb(w,p,i)*orb(w,r,idx(ex(t,j,0)-ex(s,i,0),ex(t,j,1)-ex(s,i,1),ex(t,j,2)-ex(s,i,2))) if ex(s,i,0) <= ex(t,j,0) and ex(s,i,1) <= ex(t,j,1) and ex(s,i,2) <= ex(t,j,2) and de(t,j) <= de(s,i)+od(w) else 0 for i in range(sz(s,od(w))))
# ---- The one-body inequality
def lr(w: Nat, l: Nat, n: Nat, k: Nat) -> Real: ...
def vl(s: Nat, v: Nat) -> Nat: ...
def vM(s: Nat, v: Nat) -> Nat: ...
def vn(s: Nat, v: Nat) -> Nat: ...
def hd(p: Nat, q: Nat) -> Real: ...
@table(2,nP()+1,14,14)
def lrm(w: Nat, l: Nat, v: Nat, k: Nat) -> Real:
    return sum(lr(w,l,n,v)*orad(l,n,k) for n in range(14))
@table(2,8,mx(),mx())
def ll(w: Nat, s: Nat, v: Nat, i: Nat) -> Real:
    return lrm(w,vl(s,v),vn(s,v),(de(s,i)-vl(s,v))//2)*yh(vl(s,v),vM(s,v),i) if v < sz(s,nP()) else 0
@table(2,8,mx(),mx())
def mq(w: Nat, s: Nat, i: Nat, j: Nat) -> Real:
    return g3(s,i,j)*fm(w+1,(de(s,i)+de(s,j))//2) if i < sz(s,nP()-w) and j < sz(s,nP()-w) else 0
@table(2,8,mx(),mx())
def lm(w: Nat, s: Nat, v: Nat, j: Nat) -> Real:
    return sum(ll(w,s,v,i)*mq(w,s,i,j) for i in range(sz(s,nP()-w))) if v < sz(s,nP()-w) and j < sz(s,nP()-w) else 0
assert all(psd(sz(s,nP()-w), lambda u,v: (1 if u == v else 0) - sum(lm(w,s,u,j)*ll(w,s,v,j) for j in range(sz(s,nP()-w)))) for w in range(2) for s in range(8))
def un(d: Nat, e: Nat) -> Nat:
    return 1 if e == d else 0
@table(3,8,mx(),mx())
def ld(d: Nat, s: Nat, i: Nat, v: Nat) -> Real:
    return (ll(1,xr(s,2**d),v,idx(ex(s,i,0)-un(d,0),ex(s,i,1)-un(d,1),ex(s,i,2)-un(d,2))) if 0 < ex(s,i,d) and de(s,i) <= nP() else 0) - (real(ex(s,i,d)+1)*ll(1,xr(s,2**d),v,idx(ex(s,i,0)+un(d,0),ex(s,i,1)+un(d,1),ex(s,i,2)+un(d,2))) if de(s,i)+1 <= nP()-1 else 0)
@table(30,30)
def hc(n: Nat, k: Nat) -> Real:
    return (1 if k == 0 else 0) if n == 0 else 0 if n < k else 2*sh_()*(0 if k == 0 else hc(n-1,k-1)) - (real(k+1)*hc(n-1,k+1) if k+1 < n else 0)
def h1(n: Nat) -> Real:
    return (2*sh_())**n*factorial(n)*sqrt(pi/sh_())
@table(8,mx(),mx())
def h3(s: Nat, i: Nat, v: Nat) -> Real:
    return hc(ex(s,v,0),ex(s,i,0))*hc(ex(s,v,1),ex(s,i,1))*hc(ex(s,v,2),ex(s,i,2))
@table(8,mx())
def hw(s: Nat, v: Nat) -> Real:
    return 2*sh_()*(real(nP()+1)-real(de(s,v)))/(h1(ex(s,v,0))*h1(ex(s,v,1))*h1(ex(s,v,2)))
def ht(p: Nat, q: Nat) -> Real:
    return hd(p,q) if oc(0,p) == oc(0,q) else 0
def oe(s: Nat, p: Nat, i: Nat) -> Real:
    return orb(0,p,i) if oc(0,p) == s and i < sz(s,od(0)) else 0
@table(8,60,mo_())
def oh(s: Nat, j: Nat, p: Nat) -> Real:
    return sum(hd(p,q)*oe(s,q,j) for q in range(no(0)))
def m0(s: Nat, i: Nat, j: Nat) -> Real:
    return sum(ll(0,s,v,i)*ll(0,s,v,j) for v in range(sz(s,nP()))) + sum(ld(d,s,i,v)*ld(d,s,j,v) for d in range(3) for v in range(sz(xr(s,2**d),nP()-1))) - be()*sum(hw(s,v)*(h3(s,i,v)*h3(s,j,v)) for v in range(sz(s,nP())))
assert all(psd(sz(s,nP()), lambda i,j: (2*m0(s,i,j) if j < i else m0(s,i,j) if i == j else 0) - (sum(oe(s,p,i)*oh(s,j,p) for p in range(no(0))) if j < sz(s,od(0)) else 0)) for s in range(8))
# ---- Angular momentum coupling. J stands for twice the momentum plus the parity.
def mk(u: Nat, v: Nat, k: Nat) -> Nat: ...
def mem(J: Nat, l: Nat, k: Nat) -> Nat: ...
def csg(J: Nat, u: Nat, v: Nat, k: Nat) -> Real: ...
def rsg(a: Nat, b: Nat, c: Nat, d: Nat, J: Nat, L: Nat) -> Nat: ...
def dm(J: Nat) -> Nat: ...
def pos(J: Nat, a: Nat, b: Nat) -> Nat: ...
def ea(J: Nat, i: Nat) -> Nat: ...
def eb(J: Nat, i: Nat) -> Nat: ...
def kcl(J: Nat, M: Nat) -> Nat: ...
def nn(J: Nat) -> Nat: ...
na = nl()*nl()
def nM(J: Nat) -> Nat:
    return 2*(J//2)+1
def tri(a: Nat, b: Nat, c: Nat) -> Real:
    return fa(a+b-c)*fa(a+c-b)*fa(b+c-a)/fa(a+b+c+1)
def cg(a: Nat, x: Nat, b: Nat, y: Nat, L: Nat) -> Real:
    return sqrt((2*L+1)*tri(a,b,L)*fa(L+x+y-a-b)*fa(L+a+b-x-y)*fa(x)*fa(2*a-x)*fa(y)*fa(2*b-y))*sum(m1(k)/(fa(k)*fa(a+b-L-k)*fa(2*a-x-k)*fa(y-k)*fa(L+x+k-a-b)*fa(L+b+k-a-y)) if k+x <= 2*a and k <= y and a+b <= L+x+k and a+y <= L+b+k else 0 for k in range(a+b-L+1))
def craw(J: Nat, u: Nat, v: Nat, k: Nat) -> Real:
    return csg(J,u,v,k) if J == 0 or csg(J,u,v,k) == 0 else csg(J,u,v,k)/sqrt(2*abs(csg(J,u,v,k)))*abs(cg(al(u),al(u)+am(u),al(v),al(v)-am(v) if k == 0 else al(v)+am(v),J//2))
def sg(J: Nat) -> Real:
    return m1(J//2+J)
@table(na,na,nJ(),2)
def cc(u: Nat, v: Nat, J: Nat, k: Nat) -> Real:
    return (craw(J,u,v,k)+sg(J)*craw(J,v,u,k))/2 if mem(J,al(u),al(v)) == 1 and mk(u,v,k) < nM(J) else 0
def cC(J: Nat, M: Nat, u: Nat, v: Nat) -> Real:
    return (cc(u,v,J,0) if mk(u,v,0) == M else 0) + (cc(u,v,J,1) if mk(u,v,1) == M else 0)
def tT(J: Nat, u: Nat, v: Nat, w: Nat, x: Nat) -> Real:
    return sum(cc(u,v,J,k)*cC(J,mk(u,v,k),w,x) for k in range(2)) if mem(J,al(u),al(v)) == 1 and mem(J,al(w),al(x)) == 1 else 0
def sixj(a: Nat, b: Nat, c: Nat, d: Nat, e: Nat, f: Nat) -> Real:
    return sqrt(tri(a,b,c)*tri(a,e,f)*tri(d,b,f)*tri(d,e,c))*sum(m1(t)*fa(t+1)/(fa(t-a-b-c)*fa(t-a-e-f)*fa(t-d-b-f)*fa(t-d-e-c)*fa(a+b+d+e-t)*fa(b+c+e+f-t)*fa(a+c+d+f-t)) if max(max(a+b+c,a+e+f),max(d+b+f,d+e+c)) <= t else 0 for t in range(min(a+b+d+e,min(b+c+e+f,a+c+d+f))+1))
@table(nl(),nl(),nl(),nl(),nJ()//2,nJ()//2)
def rt0(p: Nat, q: Nat, r: Nat, s: Nat, J: Nat, L: Nat) -> Real:
    return 0 if rsg(p,q,r,s,J,L) == 0 else m1(rsg(p,q,r,s,J,L))*(2*J+1)*abs(sixj(p,q,L,s,r,J))*sqrt(((2*p+1)*(2*s+1) if J == 0 else 1)/((2*p+1)*(2*r+1) if L == 0 else 1))
@table(nl(),nl(),nl(),nl(),nJ()//2,nJ()//2)
def rt(p: Nat, q: Nat, r: Nat, s: Nat, J: Nat, L: Nat) -> Real:
    return (rt0(p,q,r,s,J,L)+rt0(q,p,s,r,J,L)+rt0(r,s,p,q,J,L)+rt0(s,r,q,p,J,L))/4
def meet(u: Nat, v: Nat, w: Nat, x: Nat) -> Nat:
    return 1 if mk(u,v,0) == mk(w,x,0) or mk(u,v,0) == mk(w,x,1) or mk(u,v,1) == mk(w,x,0) or mk(u,v,1) == mk(w,x,1) else 0
assert all(mk(u,v,0) == mk(v,u,0) and mk(u,v,1) == mk(v,u,1) and all(mem(J,al(u),al(v)) == mem(J,al(v),al(u)) and (mem(J,al(u),al(v)) != 1 or (al(u)+al(v)) % 2 == J % 2) and all(abs(cC(J,M,u,v)) <= 2 for M in range(nM(J))) for J in range(nJ())) for u in range(na) for v in range(na))
assert all(sh(p) < ns() and an(p) < na and al(an(p)) == sl(sh(p)) and off(sh(p)) <= p and p < off(sh(p))+(2*sl(sh(p))+1) for p in range(no(0)))
assert all(sl(a) < nl() and all(off(a)+m < no(0) and sh(off(a)+m) == a and an(off(a)+m) == sl(a)*sl(a)+m for m in range(2*sl(a)+1)) for a in range(ns()))
assert all(mem(J,sl(a),sl(b)) != 1 or (pos(J,a,b) < dm(J) and ea(J,pos(J,a,b)) == a and eb(J,pos(J,a,b)) == b) for J in range(nJ()) for a in range(ns()) for b in range(ns()))
assert all(dm(J) <= 1000 and all(ea(J,i) < ns() and eb(J,i) < ns() and pos(J,ea(J,i),eb(J,i)) == i and mem(J,sl(ea(J,i)),sl(eb(J,i))) == 1 for i in range(dm(J))) for J in range(nJ()))
def nr(J: Nat, l: Nat) -> Real:
    return 2*l+1 if J == 0 else 1
assert all(abs(nr(J,l)) <= 100 for J in range(nJ()) for l in range(nl()))
def chi(J: Nat, M: Nat, n: Nat, i: Nat) -> Real:
    return yh(J//2,M,i) if de(kcl(J,M),i) == J//2+2*n else 0
@table(nJ(),ns(),ns(),12)
def dd(J: Nat, a: Nat, b: Nat, n: Nat) -> Real:
    return (1/real(2*sl(a)+1) if J == 0 else cg(sl(a),sl(a),sl(b),sl(b),J//2))*sum(orad(sl(a),sn(a),i)*orad(sl(b),sn(b),j) if sl(a)+sl(b)+2*i+2*j == J//2+2*n else 0 for i in range(7) for j in range(7)) if mem(J,sl(a),sl(b)) == 1 else 0
@table(nJ(),nJ(),12,mx())
def cj(J: Nat, M: Nat, n: Nat, j: Nat) -> Real:
    return sum(chi(J,M,n,i)*jj(0,kcl(J,M),i,j) for i in range(sz(kcl(J,M),2*od(0)))) if M < nM(J) and n < nn(J) else 0
def cjc(J: Nat, M: Nat, n: Nat, L: Nat, K: Nat, m: Nat) -> Real:
    return sum(cj(J,M,n,j)*chi(L,K,m,j) for j in range(sz(kcl(J,M),2*od(0))))
@table(nJ(),12,12)
def jr(J: Nat, n: Nat, m: Nat) -> Real:
    return cjc(J,0,n,J,0,m)
def rerr(p: Nat, q: Nat, r: Nat, s: Nat) -> Real:
    @table(nJ())
    def t(L: Nat) -> Real:
        return tT(L,p,q,r,s)
    e = (al(p)+al(q)) % 2
    return sum(abs(tT(J,p,r,s,q) - sum(rt(al(p),al(q),al(r),al(s),J//2,L)*t(2*L+e) for L in range(nJ()//2))) if mem(J,al(p),al(r)) == 1 and mem(J,al(s),al(q)) == 1 else 0 for J in range(nJ()))
assert nJ() % 2 == 0
assert all(all((al(p)+al(q)+al(r)+al(s)) % 2 == 1 or (meet(p,q,r,s) == 0 and meet(p,r,s,q) == 0) or rerr(p,q,r,s) <= tiny for q in range(p+1) for r in range(p+1) for s in range(p+1)) for p in range(na))
def oerr(l: Nat, k: Nat, J: Nat, M: Nat) -> Real:
    @table(2*l+1,2*k+1)
    def t(m: Nat, n: Nat) -> Real:
        return cC(J,M,l*l+m,k*k+n)
    return sum(abs(sum(t(m,n)*cC(L,K,l*l+m,k*k+n) for m in range(2*l+1) for n in range(2*k+1)) - (nr(J,l) if J == L and M == K else 0)) if mem(L,l,k) == 1 else 0 for L in range(nJ()) for K in range(nM(L)))
assert all(mem(J,l,k) != 1 or oerr(l,k,J,M) <= tiny for J in range(nJ()) for M in range(nM(J)) for l in range(nl()) for k in range(nl()))
assert all(nn(J) <= 12 and all(kcl(J,M) < 8 for M in range(nM(J))) for J in range(nJ()))
assert all(kcl(J,M) == xr(oc(0,p),oc(0,r)) or cC(J,M,an(p),an(r)) == 0 for p in range(no(0)) for r in range(no(0)) for J in range(nJ()) for M in range(nM(J)))
assert all(abs(jj(0,s,i,j)) <= real(10)**22 for s in range(8) for i in range(sz(s,2*od(0))) for j in range(sz(s,2*od(0))))
assert all(abs(dd(J,a,b,n)) <= 1000 for J in range(nJ()) for a in range(ns()) for b in range(ns()) for n in range(nn(J)))
assert all(kcl(J,M) != kcl(L,K) or abs(cjc(J,M,n,L,K,m) - (jr(J,n,m) if J == L and M == K else 0)) <= tiny*100 for J in range(nJ()) for M in range(nM(J)) for n in range(nn(J)) for L in range(nJ()) for K in range(nM(L)) for m in range(nn(L)))
def es(p: Nat, r: Nat, i: Nat) -> Real:
    return sum(sum(cc(an(p),an(r),J,k)*sum(dd(J,sh(p),sh(r),n)*chi(J,mk(an(p),an(r),k),n,i) for n in range(nn(J))) if mk(an(p),an(r),k) < nM(J) else 0 for k in range(2)) if mem(J,al(an(p)),al(an(r))) == 1 and 0 < nn(J) else 0 for J in range(nJ()))
def derr(x:Real, y:Real) -> Real:
    return abs(x-y)*1000000000000/tiny + abs(x)/1000
assert all(derr(dens(0,p,r,i),es(p,r,i)) <= 1 for p in range(no(0)) for r in range(no(0)) for i in range(sz(xr(oc(0,p),oc(0,r)),2*od(0))))
# ---- The certificate: blocks (J, i, j)
def xd(k: Nat) -> Real: ...
def gd(k: Nat) -> Real: ...
def xo(J: Nat) -> Nat: ...
def go(w: Nat, J: Nat) -> Nat: ...
def rk(w: Nat, J: Nat) -> Nat: ...
def vec(w: Nat, i: Nat) -> Real: ...
def c0() -> Real: ...
def nu() -> Real: ...
def xx(J: Nat, i: Nat, j: Nat) -> Real:
    return xd(xo(J)+max(i,j)*(max(i,j)+1)//2+min(i,j))
def gf(w: Nat, J: Nat, i: Nat, k: Nat) -> Real:
    return gd(go(w,J)+i*rk(w,J)+k)
@table(2,nJ(),md(),md())
def gh_(w: Nat, J: Nat, i: Nat, j: Nat) -> Real:
    return sum(gf(w,J,i,k)*gf(w,J,j,k) for k in range(rk(w,J))) if i < dm(J) and j <= i else 0
def gg(w: Nat, J: Nat, i: Nat, j: Nat) -> Real:
    return gh_(w,J,max(i,j),min(i,j))
def wy(i: Nat) -> Real:
    return nu()*vec(0,i)-vec(2,i)+vec(3,i)
@table(nJ(),md(),12)
def dj(J: Nat, i: Nat, m: Nat) -> Real:
    return sum(dd(J,ea(J,i),eb(J,i),n)*jr(J,n,m) for n in range(nn(J)))
@table(nJ(),md(),md())
def pp(J: Nat, i: Nat, j: Nat) -> Real:
    return sum(dj(J,i,m)*dd(J,ea(J,j),eb(J,j),m) for m in range(nn(J))) if i < dm(J) and j < dm(J) else 0
def ga(J: Nat, i: Nat, j: Nat) -> Real:
    return gg(0,J,i,j) + (vec(1,i)*vec(1,j) if J == 0 else 0)
def bb(w: Nat, J: Nat, i: Nat, j: Nat) -> Real:
    return pp(J,i,j) if w == 0 else gg(1,J,i,j) if w == 1 else ga(J,i,j) - gg(1,J,i,j) + (wy(i)*vec(0,j) if J == 0 else 0)
def tr(w: Nat, L: Nat, i: Nat, j: Nat) -> Real:
    return sum(bb(w,J,pos(J,ea(L,i),ea(L,j)),pos(J,eb(L,j),eb(L,i)))*rt(sl(ea(L,i)),sl(eb(L,i)),sl(ea(L,j)),sl(eb(L,j)),J//2,L//2) if mem(J,sl(ea(L,i)),sl(ea(L,j))) == 1 and mem(J,sl(eb(L,j)),sl(eb(L,i))) == 1 else 0 for J in range(nJ()))
assert all(abs(bb(w,J,i,j)) <= 10000000 for J in range(nJ()) for i in range(dm(J)) for j in range(dm(J)) for w in range(3))
assert all(abs(tr(0,J,i,j)) <= 10000000 for J in range(nJ()) for i in range(dm(J)) for j in range(dm(J)))
@table(nJ(),md(),md())
def pn(J: Nat, i: Nat, j: Nat) -> Real:
    return nr(J,sl(ea(J,i)))*tr(0,J,i,j)*nr(J,sl(ea(J,j))) + (0.00000001 if i == j else 0) if i < dm(J) and j < dm(J) else 0
@table(nJ(),md(),md())
def px(J: Nat, j: Nat, i: Nat) -> Real:
    return sum(pn(J,i,k)*xx(J,k,j) for k in range(dm(J))) if i < dm(J) and j < dm(J) else 0
def xe(J: Nat, i: Nat, j: Nat) -> Real:
    return 2*xx(J,i,j) - sum(xx(J,k,i)*px(J,j,k) for k in range(dm(J)))
def xi(J: Nat, i: Nat) -> Nat:
    return pos(J,eb(J,i),ea(J,i))
@table(nJ(),md(),md())
def dr(J: Nat, i: Nat, j: Nat) -> Real:
    return 1/2*xe(J,i,j) - tr(2,J,i,j) + 2*(sg(J)*tr(1,J,i,xi(J,j))) if i < dm(J) and j < dm(J) else 0
assert all(psd(dm(J), lambda i,j: dr(J,i,j)+sg(J)*(sg(J)*dr(J,xi(J,i),xi(J,j)))) for J in range(nJ()))
def mat(w: Nat, p: Nat, r: Nat) -> Real:
    return vec(w,pos(0,sh(p),sh(r)))*cC(0,0,an(p),an(r))
assert all(mat(0,p,r) == (1 if p == r else 0) for p in range(no(0)) for r in range(no(0)))
assert 0 <= nu() and psd(no(0), lambda p,r: mat(2,p,r)) and psd(no(0), lambda p,r: mat(3,p,r))
ty = sum(mat(3,p,p) for p in range(no(0)))
@table(no(0),no(0))
def c1(p: Nat, s: Nat) -> Real:
    return sum(0 if meet(an(p),an(r),an(s),an(r)) == 0 else sum((ga(J,pos(J,sh(p),sh(r)),pos(J,sh(s),sh(r)))+3*gg(1,J,pos(J,sh(p),sh(r)),pos(J,sh(s),sh(r))))*tT(J,an(p),an(r),an(s),an(r)) if mem(J,al(an(p)),al(an(r))) == 1 and mem(J,al(an(s)),al(an(r))) == 1 else 0 for J in range(nJ())) for r in range(no(0)))
assert psd(no(0), lambda p,r: ht(p,r) - c1(p,r) - 2*c0()*mat(1,p,r) - 16*(mat(2,p,r)-mat(3,p,r)) + (2*ty+32*nu())*mat(0,p,r))
cst = c0()**2 + 34*ty + 272*nu() + 0.000000001
def k0(w: Nat) -> Real:
    return sum(kc(w,w,k,l) for k in range(nk()) for l in range(nk()))
assert -1.215202 <= show(17*lam() - 136*eps() - 17/2*k0(0) - k0(1)/2 - cst + 3*real(18)**2/(5*10.3))
# ---- The trial state (1 + T0 + T1^2/2) on a determinant. Spin orbital x is orbital x//2 with spin x%2, and x < 17 is filled.
def cL(w: Nat, a: Nat, b: Nat) -> Nat: ...
def kK(w: Nat, a: Nat, b: Nat) -> Nat: ...
def ps(w: Nat, a: Nat, b: Nat) -> Nat: ...
def ls(w: Nat, k: Nat) -> Nat: ...
def e1(w: Nat, k: Nat, j: Nat) -> Nat: ...
def e2(w: Nat, k: Nat, j: Nat) -> Nat: ...
def n2() -> Nat: ...
def ml() -> Nat: ...
def tb(w: Nat, i: Nat, j: Nat, a: Nat, b: Nat) -> Real: ...
n1 = 2*no(1)
assert all(ps(w,a,b) < ls(w,cL(w,a,b)) and e1(w,cL(w,a,b),ps(w,a,b)) == a and e2(w,cL(w,a,b),ps(w,a,b)) == b for w in range(3) for a in range(n1) for b in range(n1))
assert all(e1(w,kK(w,a,b),j) < n1 and e2(w,kK(w,a,b),j) < n1 and ps(w,e1(w,kK(w,a,b),j),e2(w,kK(w,a,b),j)) == j for w in range(3) for a in range(n1) for b in range(n1) for j in range(ls(w,kK(w,a,b))))
def traw(w: Nat, a: Nat, b: Nat, c: Nat, d: Nat) -> Real:
    return (tb(w,a,b,c,d) if b < 17 else -tb(w,a,c,b,d) if c < 17 else tb(w,a,d,b,c)) if a < 17 else (tb(w,b,c,a,d) if c < 17 else -tb(w,b,d,a,c)) if b < 17 else tb(w,c,d,a,b)
def tt(w: Nat, a: Nat, b: Nat, c: Nat, d: Nat) -> Real:
    return traw(w,a,b,c,d) if kK(w,a,b) == cL(w,c,d) else 0
def zc(s: Nat, x: Nat) -> Nat:
    return (0 if x < 17 else 2) if x % 2 == s else 1
def tok(w: Nat, a: Nat, b: Nat, c: Nat, d: Nat) -> Nat:
    return 1 if tt(w,b,a,c,d) == -tt(w,a,b,c,d) and tt(w,a,c,b,d) == -tt(w,a,b,c,d) and tt(w,a,b,d,c) == -tt(w,a,b,c,d) and zc(0,a)+zc(0,b)+zc(0,c)+zc(0,d) == 4 and zc(1,a)+zc(1,b)+zc(1,c)+zc(1,d) == 4 and (w == 0 or (a < n2() and b < n2())) else 0
assert all(tok(w,a,b,e1(w,kK(w,a,b),j),e2(w,kK(w,a,b),j)) == 1 for w in range(2) for a in range(n1) for b in range(n1) for j in range(ls(w,kK(w,a,b))))
assert all(kK(1,x,c) != kK(1,z,d) or kK(2,x,z) == cL(2,c,d) for x in range(n2()) for c in range(n2()) for z in range(n2()) for d in range(n2()))
def sS(v: Nat, w: Nat, a: Nat, b: Nat, c: Nat, d: Nat) -> Real:
    return sum(tt(v,a,b,e1(v,kK(v,a,b),j),e2(v,kK(v,a,b),j))*tt(w,c,d,e1(v,kK(v,a,b),j),e2(v,kK(v,a,b),j)) for j in range(ls(v,kK(v,a,b))))
def qq(x: Nat) -> Nat: ...
def gD(v: Nat, w: Nat, x: Nat, y: Nat) -> Real:
    return sum(sS(v,w,x,b,y,b) for b in range(n1))
@table(2,2,n1,n1)
def gT0(v: Nat, w: Nat, x: Nat, y: Nat) -> Real:
    return gD(v,w,x,y) if v == 1 or qq(x) == qq(y) else 0
def gT(v: Nat, w: Nat, x: Nat, y: Nat) -> Real:
    return gT0(v,w,x,y) if v == 1 or qq(x) == qq(y) else gD(v,w,x,y)
@table(2,2)
def nT(v: Nat, w: Nat) -> Real:
    return sum(gT(v,w,x,x) for x in range(n1))
def sM0(w: Nat, a: Nat, b: Nat, c: Nat, d: Nat) -> Real:
    return sS(1,w,a,b,c,d)
@table(2,n2(),n2(),ml())
def sM1(w: Nat, a: Nat, b: Nat, j: Nat) -> Real:
    return sM0(w,a,b,e1(1,cL(1,a,b),j),e2(1,cL(1,a,b),j)) if j < ls(1,cL(1,a,b)) else 0
def sM(w: Nat, a: Nat, b: Nat, c: Nat, d: Nat) -> Real:
    return sM1(w,a,b,ps(1,c,d)) if cL(1,a,b) == cL(1,c,d) else sM0(w,a,b,c,d)
def uD(w: Nat, a: Nat, b: Nat, c: Nat, d: Nat) -> Real:
    return sum(tt(1,a,b,e1(1,kK(1,a,b),j),e2(1,kK(1,a,b),j))*sM(w,c,d,e1(1,kK(1,a,b),j),e2(1,kK(1,a,b),j)) for j in range(ls(1,kK(1,a,b))))
def uM0(w: Nat, a: Nat, b: Nat, c: Nat, d: Nat) -> Real:
    return uD(w,a,b,c,d)
@table(2,n2(),n2(),ml())
def uM1(w: Nat, a: Nat, b: Nat, j: Nat) -> Real:
    return uM0(w,a,b,e1(1,kK(1,a,b),j),e2(1,kK(1,a,b),j)) if j < ls(1,kK(1,a,b)) else 0
def uM(w: Nat, a: Nat, b: Nat, c: Nat, d: Nat) -> Real:
    return uM1(w,a,b,ps(1,c,d)) if kK(1,a,b) == cL(1,c,d) else uM0(w,a,b,c,d)
def tg(w: Nat, a: Nat, b: Nat, c: Nat, d: Nat) -> Real:
    return sum(tt(1,a,b,c,e)*gT(1,w,d,e) for e in range(n1))
def z1(w: Nat, a: Nat, b: Nat, c: Nat, d: Nat) -> Real:
    return tt(1,a,b,c,d)*nT(1,w)/24 - tg(w,a,b,c,d)/6 + tg(w,a,b,d,c)/6 + uM(w,a,b,c,d)/4
def z2(w: Nat, a: Nat, b: Nat, c: Nat, d: Nat) -> Real:
    return tg(w,b,c,d,a)/6 - tg(w,a,c,d,b)/6 - uM(w,a,c,b,d)/4 + uM(w,a,d,b,c)/4
def zM0(w: Nat, a: Nat, b: Nat, c: Nat, d: Nat) -> Real:
    return z1(1,a,b,c,d) if w == 0 else z2(1,a,b,c,d)
@table(2,n2(),n2(),ml())
def zM1(w: Nat, a: Nat, b: Nat, j: Nat) -> Real:
    return zM0(w,a,b,e1(1,kK(1,a,b),j),e2(1,kK(1,a,b),j)) if j < ls(1,kK(1,a,b)) else 0
def zM(w: Nat, a: Nat, b: Nat, c: Nat, d: Nat) -> Real:
    return zM1(w,a,b,ps(1,c,d)) if kK(1,a,b) == cL(1,c,d) else zM0(w,a,b,c,d)
def tz(w: Nat, a: Nat, b: Nat, c: Nat, d: Nat) -> Real:
    return sum(tt(1,a,b,e1(1,kK(1,a,b),j),e2(1,kK(1,a,b),j))*zM(w,c,d,e1(1,kK(1,a,b),j),e2(1,kK(1,a,b),j)) for j in range(ls(1,kK(1,a,b))))
def v6(x: Nat, y: Nat, z: Nat, w: Nat) -> Real:
    return gT(1,1,x,z)*gT(1,1,y,w)/36 - sum(sM(1,x,e1(2,kK(2,x,z),j),z,e2(2,kK(2,x,z),j))*sM(1,y,e2(2,kK(2,x,z),j),w,e1(2,kK(2,x,z),j)) for j in range(ls(2,kK(2,x,z))))/4
def r2(a: Nat, b: Nat, c: Nat, d: Nat) -> Real:
    return (tz(0,a,b,c,d)+tz(1,a,b,c,d)+tz(1,c,d,a,b))/2 + v6(a,b,c,d) - v6(a,b,d,c) if a < n2() and b < n2() and c < n2() and d < n2() else 0
def rr(a: Nat, b: Nat, c: Nat, d: Nat) -> Real:
    return sS(0,0,a,b,c,d)/2 + r2(a,b,c,d)
def aa(a: Nat, b: Nat, c: Nat, d: Nat) -> Real:
    return tt(0,a,b,c,d) + (z1(0,a,b,c,d)+z2(0,a,b,c,d) if a < n2() and b < n2() and c < n2() and d < n2() else 0)
def p2(x: Nat, y: Nat) -> Real:
    return sum(r2(x,b,y,b) for b in range(n1))/7
def pD(x: Nat, y: Nat) -> Real:
    return gT(0,0,x,y)/6 + p2(x,y)
@table(n1,n1)
def pT(x: Nat, y: Nat) -> Real:
    return pD(x,y) if qq(x) == qq(y) else 0
def pM(x: Nat, y: Nat) -> Real:
    return pT(x,y) if qq(x) == qq(y) else pD(x,y)
nrm = 1 + nT(0,0)/24 + sum(p2(x,x) for x in range(n1))/8
def gq(p: Nat, q: Nat) -> Real:
    return (-pM(p,q) if q < 17 else 0) if p < 17 else (0 if q < 17 else pM(p,q))
def ge(p: Nat, r: Nat, q: Nat, s: Nat) -> Real:
    return gq(p,r) + (nrm/2 if p == r and p < 17 else 0) if q == s and q < 17 else 0
def g2(p: Nat, q: Nat, r: Nat, s: Nat) -> Real:
    return (((rr(p,q,r,s) if s < 17 else 0) if r < 17 else (0 if s < 17 else aa(r,s,q,p))) if q < 17 else ((0 if s < 17 else -rr(p,s,r,q)) if r < 17 else (rr(p,r,s,q) if s < 17 else 0))) if p < 17 else (((0 if s < 17 else rr(p,r,s,q)) if r < 17 else (-rr(p,s,r,q) if s < 17 else 0)) if q < 17 else ((aa(p,q,s,r) if s < 17 else 0) if r < 17 else (0 if s < 17 else rr(p,q,r,s))))
def gam(p: Nat, q: Nat, r: Nat, s: Nat) -> Real:
    return g2(p,q,r,s) + ge(p,r,q,s) + ge(q,s,p,r) - ge(p,s,q,r) - ge(q,r,p,s)
@table(no(1),no(1),sz(0,2*od(1)))
def dT(p: Nat, r: Nat, i: Nat) -> Real:
    return dens(1,p,r,i) if i < sz(xr(oc(1,p),oc(1,r)),2*od(1)) else 0
@table(no(1),no(1),sz(0,2*od(1)))
def dJ(p: Nat, r: Nat, j: Nat) -> Real:
    return sum(dT(p,r,i)*jj(1,xr(oc(1,p),oc(1,r)),i,j) for i in range(sz(xr(oc(1,p),oc(1,r)),2*od(1))))
rb = 10.3/bs(1)
@table(20)
def fv(n: Nat) -> Real:
    return 54/(2*10.3)*ind(1,rb,n,0) + -(18*bs(1)**2/(2*10.3**3))*ind(1,rb,n,1) + 18/bs(1)*(2*tk(gs(1),rb,n)/gm(1,2*n+2))
def k1(a: Nat, b: Nat) -> Real:
    return real(a)*real(b)*gm(1,a-1+(b-1)) - real(a)*gm(1,a-1+(b+1)) - real(b)*gm(1,a+1+(b-1)) + gm(1,a+1+(b+1))
@table(8,60,60)
def hm(s: Nat, i: Nat, j: Nat) -> Real:
    return 1/(2*bs(1)**2)*sum(prod(k1(ex(s,i,e),ex(s,j,e)) if e == d else gm(1,ex(s,i,e)+ex(s,j,e)) for e in range(3)) for d in range(3)) - g3(s,i,j)*fv((de(s,i)+de(s,j))//2)
en1 = sum(sum(orb(1,p,i)*hm(oc(1,p),i,j)*orb(1,q,j) for i in range(sz(oc(1,p),od(1))) for j in range(sz(oc(1,p),od(1))))*sum(gq(2*p+s,2*q+s) + (nrm if 2*p+s == 2*q+s and 2*p+s < 17 else 0) for s in range(2)) if oc(1,p) == oc(1,q) else 0 for p in range(no(1)) for q in range(no(1)))
def w2(a: Nat, b: Nat) -> Nat:
    return 2 if b < a else 1 if a == b else 0
@table(no(1),no(1))
def ep(p: Nat, q: Nat) -> Real:
    return sum(real(w2(p+r,q+s)*w2(p+q,r+s))*sum(dJ(p,r,j)*dT(q,s,j) for j in range(sz(xr(oc(1,p),oc(1,r)),2*od(1))))*sum(gam(2*p+a,2*q+b,2*r+a,2*s+b) for a in range(2) for b in range(2)) if xr(oc(1,p),oc(1,r)) == xr(oc(1,q),oc(1,s)) and 0 < w2(p+r,q+s)*w2(p+q,r+s) else 0 for r in range(no(1)) for s in range(no(1)))
en2 = sum(ep(p,q) for p in range(no(1)) for q in range(no(1)))
assert 0 < show(nrm) and show((en1+en2/2)/nrm + 3*real(18)**2/(5*10.3)) < -0.970543
```

The certificate's arrays, by value or by size: ex: 8 × 600 × 3; idx: 30 × 30 × 30; sz: 8 × 27; mx = 364; nP = 22; nR = 31779; rg: 31780; nk = 14; cf: 2 × 14; ca: 2 × 14; eps = 0.007902057857696907; lam = -0.047266567988974946; be = 0.04535145922825724; sh_ = 0.95; lr: 2 × 23 × 14 × 14; vl: 8 × 455; vM: 8 × 455; vn: 8 × 455; ns = 42; sh: 364; an: 364; sl: 42; sn: 42; off: 43; md = 534; hd: 364 × 364; dm: 46; pos: 46 × 42 × 42; ea: 46 × 534; eb: 46 × 534; xo: 46; go: 2 × 46; rk: 2 × 46; xd: 1673568; gd: 245818; vec: 4 × 182; c0 = 1.7347234342989835; nu = 0.015616994973806246; nl = 12; nJ = 46; al: 144; am: 144; aM: 144; mk: 144 × 144 × 2; mem: 46 × 12 × 12; csg: 46 × 144 × 144 × 2; kcl: 46 × 46; rsg: 12 × 12 × 12 × 12 × 23 × 23; nn: 46; ycl: 30 × 60; no = [364, 122]; od = [11, 10]; bs = [3.150000510326785, 3.55]; mo_ = 364; oc: 2 × 364; uo: 140 × 60; cL: 3 × 244 × 244; kK: 3 × 244 × 244; ps: 3 × 244 × 244; ls: 3 × 202; e1: 3 × 202 × 45136; e2: 3 × 202 × 45136; n2 = 120; ml = 758; tb: 2 × 17 × 17 × 244 × 244; qq: 244.

The calls to `show` printed:

```text
[-1.215201123144947960334698 +/- 1.46e-25]
[1.716537710813042676722375 +/- 4.51e-25]
[-0.9705438710146493117161782 +/- 2.95e-26]
```

## Proof

Comments that start with `-->` or `/->` are Lean's own output: what is new in the first goal and its hypotheses before the next tactic, apart from very long entries. In them, … is a subterm that hasn't changed since that goal or hypothesis was last shown.

```lean
open MeasureTheory Finset

noncomputable section -- Base
section
variable {X : Type*} [MeasureSpace X] {f g : X → ℝ} {a b : ℝ}
structure HI (f : X → ℝ) (a : ℝ) : Prop where
  i : Integrable f
  e : ∫ x, f x = a
lemma HI.add (h : HI f a) (k : HI g b) : HI (fun x => f x + g x) (a+b) := ⟨h.i.add k.i, by rw [integral_add h.i k.i,h.e,k.e]⟩
lemma HI.sub (h : HI f a) (k : HI g b) : HI (fun x => f x - g x) (a-b) := ⟨h.i.sub k.i, by rw [integral_sub h.i k.i,h.e,k.e]⟩
lemma HI.cm (h : HI f a) (c : ℝ) : HI (fun x => c * f x) (c*a) := ⟨h.i.const_mul c, by rw [integral_const_mul,h.e]⟩
lemma HI.sum {ι} (s : Finset ι) {f : ι → X → ℝ} {a : ι → ℝ} (h : ∀ i ∈ s, HI (f i) (a i)) : HI (fun x => ∑ i ∈ s, f i x) (∑ i ∈ s, a i) := …  -- left out, as it's much like another proof
lemma HI.su {ι} [Fintype ι] {f : ι → X → ℝ} {a : ι → ℝ} (h : ∀ i, HI (f i) (a i)) : HI (fun x => ∑ i, f i x) (∑ i, a i) := HI.sum _ fun i _ => h i
lemma HI.cg (h : HI f a) (e : ∀ x, f x = g x) (k : a = b) : HI g b := by rwa [← funext e, ← k]
lemma HI.le (h : HI f a) (k : HI g b) (e : ∀ x, f x ≤ g x) : a ≤ b := by rw [← h.e, ← k.e]; exact integral_mono h.i k.i e
lemma HI.nn (h : HI f a) (e : ∀ x, 0 ≤ f x) : 0 ≤ a := by rw [← h.e]; exact integral_nonneg e
lemma HI.eq (h : HI f a) (k : HI g b) (e : ∀ x, f x = g x) : a = b := (h.cg e rfl).e.symm.trans k.e
lemma HI.mp {Y} [MeasureSpace Y] {T : Y → X} (h : HI f a) (m : MeasurePreserving T) : HI (fun y => f (T y)) a :=
  ⟨m.integrable_comp_of_integrable h.i, by rw [← h.e, ← m.map_eq, integral_map m.measurable.aemeasurable (m.map_eq ▸ h.i.1)]⟩
lemma HI.pr {Y} [MeasureSpace Y] [SFinite (volume : Measure X)] [SFinite (volume : Measure Y)] {g : Y → ℝ} (h : HI f a) (k : HI g b) : HI (fun z : X × Y => f z.1 * g z.2) (a*b) :=
  ⟨h.i.mul_prod k.i, by rw [← h.e, ← k.e]; exact integral_prod_mul f g⟩
lemma HI.fub {Y} [MeasureSpace Y] [SFinite (volume : Measure X)] [SFinite (volume : Measure Y)] {g : X × Y → ℝ} (h : HI g a) : HI (fun x => ∫ y, g (x,y)) a :=
  ⟨Integrable.integral_prod_left h.i, (integral_prod g h.i).symm.trans h.e⟩
lemma HI.pi {ι} [Fintype ι] [SigmaFinite (volume : Measure X)] {f : ι → X → ℝ} {a : ι → ℝ} (h : ∀ i, HI (f i) (a i)) : HI (fun x : ι → X => ∏ i, f i (x i)) (∏ i, a i) :=
  ⟨Integrable.fintype_prod fun i => (h i).i, by rw [integral_fintype_prod_volume_eq_prod]; /-> ⊢ ∏ i, ∫ (x : X), f i x = ∏ i, a i -/ exact prod_congr rfl fun i _ => (h i).e⟩
lemma HI.bil {ι κ} (s : Finset ι) (t : Finset κ) (c : ι → ℝ) (d : κ → ℝ) {f : ι → X → ℝ} {g : κ → X → ℝ} {w : X → ℝ} {M : ι → κ → ℝ}
    (h : ∀ i ∈ s, ∀ j ∈ t, HI (fun x => w x * (f i x * g j x)) (M i j)) :
    HI (fun x => w x * ((∑ i ∈ s, c i * f i x) * ∑ j ∈ t, d j * g j x)) (∑ i ∈ s, ∑ j ∈ t, c i * M i j * d j) := by
  refine (HI.sum s fun i hi => HI.sum t fun j hj => (h i hi j hj).cm (c i*d j)).cg (fun x => ?_) ?_
  --> x : X  ⊢ ∑ i ∈ s, ∑ i_1 ∈ t, c i * d i_1 * (w x * (f i x * g i_1 x)) = …
  · rw [sum_mul_sum]; simp only [mul_sum]; congr! 2; /-> x✝¹ : ι;  a✝¹ : x✝¹ ∈ s;  x✝ : κ;  a✝ : x✝ ∈ t  ⊢ c x✝¹ * d x✝ * (w x * (f x✝¹ x * g x✝ x)) = w x * (c x✝¹ * f x✝¹ x * (d x✝ * g x✝ x)) -/ ring
  --> ⊢ ∑ i ∈ s, ∑ i_1 ∈ t, c i * d i_1 * M i i_1 = ∑ i ∈ s, ∑ j ∈ t, c i * M i j * d j
  · congr! 2; /-> x✝¹ : ι;  a✝¹ : x✝¹ ∈ s;  x✝ : κ;  a✝ : x✝ ∈ t  ⊢ c x✝¹ * d x✝ * M x✝¹ x✝ = c x✝¹ * M x✝¹ x✝ * d x✝ -/ ring
lemma HI.lin {ι} (s : Finset ι) (c : ι → ℝ) {f : ι → X → ℝ} {w : X → ℝ} {M : ι → ℝ}
    (h : ∀ i ∈ s, HI (fun x => f i x * w x) (M i)) : HI (fun x => (∑ i ∈ s, c i * f i x) * w x) (∑ i ∈ s, c i * M i) :=
  (HI.sum s fun i hi => (h i hi).cm (c i)).cg (fun x => by simp only [sum_mul, mul_assoc]) rfl
end
section
variable {E F G : Type*} [NormedAddCommGroup E] [MeasurableSpace E] [BorelSpace E] [NormedAddCommGroup F] [MeasurableSpace F] [NormedAddCommGroup G] [MeasurableSpace G] {f g : E → ℝ}
def Md (f : E → ℝ) := Measurable f ∧ ∃ (k : ℕ) (C : ℝ), ∀ x, |f x| ≤ C * (1+‖x‖)^k
def Dc (f : E → ℝ) := Measurable f ∧ ∀ k : ℕ, ∃ C, ∀ x, |f x| * (1+‖x‖)^k ≤ C
lemma Md.bd (m : Measurable f) (C : ℝ) (h : ∀ x, |f x| ≤ C) : Md f := ⟨m,0,C,by simpa⟩
lemma Md.c (c : ℝ) : Md fun _ : E => c := .bd measurable_const |c| fun _ => le_rfl
lemma Md.mul (h : Md f) (k : Md g) : Md fun x => f x * g x := by
  obtain ⟨m,a,C,h⟩ := h; obtain ⟨n,b,D,k⟩ := k
  --> m : Measurable f;  a : ℕ;  C : ℝ;  h : ∀ (x : E), |f x| ≤ C * (1 + ‖x‖) ^ a;  n : Measurable g;  b : ℕ
  --> D : ℝ;  k : ∀ (x : E), |g x| ≤ D * (1 + ‖x‖) ^ b
  refine ⟨m.mul n,a+b,C*D,fun x => ?_⟩
  --> x : E  ⊢ |(fun x => f x * g x) x| ≤ C * D * (1 + ‖x‖) ^ (a + b)
  rw [abs_mul]; /-> ⊢ |f x| * |g x| ≤ C * D * (1 + ‖x‖) ^ (a + b) -/ exact (mul_le_mul (h x) (k x) (abs_nonneg _) ((abs_nonneg _).trans (h x))).trans_eq (by ring)
lemma Md.pow (h : Md f) (n : ℕ) : Md fun x => f x ^ n := by
  induction n with
  --> ⊢ Md fun x => f x ^ 0
  | zero => simpa using Md.c 1
  --> i : Md fun x => f x ^ n  ⊢ Md fun x => f x ^ (n + 1)
  | succ n i => exact i.mul h
lemma Md.prod {ι} (s : Finset ι) {f : ι → E → ℝ} (h : ∀ i, Md (f i)) : Md fun x => ∏ i ∈ s, f i x := by
  classical
  induction s using Finset.induction with
  --> ⊢ Md fun x => ∏ i ∈ ∅, f i x
  | empty => exact Md.c 1
  --> a : ι;  n : a ∉ s;  i : Md fun x => ∏ i ∈ s, f i x  ⊢ Md fun x => ∏ i ∈ insert a s, f i x
  | insert a s n i => simpa [n] using (h a).mul i
lemma Md.norm : Md fun x : E => ‖x‖ := ⟨measurable_norm,1,1,by simp⟩
lemma Md.co (d : Fin 3) : Md fun x : Space => x d := ⟨by fun_prop,1,1,fun x => by have := PiLp.norm_apply_le x d; simp at this ⊢; linarith⟩
lemma Dc.md (h : Dc f) : Md f := let ⟨C,k⟩ := h.2 0; .bd h.1 C (by simpa using k)
lemma Dc.bd (h : Dc f) : ∃ C, ∀ x, |f x| ≤ C := by simpa using h.2 0
lemma Md.dc (h : Md f) (k : Dc g) : Dc fun x => f x * g x := by
  obtain ⟨m,a,C,h⟩ := h
  --> m : Measurable f;  a : ℕ;  C : ℝ;  h : ∀ (x : E), |f x| ≤ C * (1 + ‖x‖) ^ a
  refine ⟨m.mul k.1,fun b => ?_⟩
  --> b : ℕ  ⊢ ∃ C, ∀ (x : E), |(fun x => f x * g x) x| * (1 + ‖x‖) ^ b ≤ C
  obtain ⟨D,k⟩ := k.2 (a+b)
  --> D : ℝ;  k : ∀ (x : E), |g x| * (1 + ‖x‖) ^ (a + b) ≤ D
  have : 0 ≤ C := by simpa using (abs_nonneg _).trans (h 0)
  refine ⟨C*D,fun x => ?_⟩
  --> x : E  ⊢ |(fun x => f x * g x) x| * (1 + ‖x‖) ^ b ≤ C * D
  rw [abs_mul]; grw [h x, ← k x]; apply le_of_eq; /-> ⊢ C * (1 + ‖x‖) ^ a * |g x| * (1 + ‖x‖) ^ b = C * (|g x| * (1 + ‖x‖) ^ (a + b)) -/ ring
lemma Dc.mul (h : Dc f) (k : Dc g) : Dc fun x => f x * g x := h.md.dc k
lemma Dc.cm (h : Dc f) (c : ℝ) : Dc fun x => c * f x := (Md.c c).dc h
lemma Dc.cg (h : Dc f) (e : ∀ x, f x = g x) : Dc g := funext e ▸ h
lemma Dc.sq (h : Dc f) : Dc fun x => f x^2 := (h.mul h).cg fun x => by ring
lemma Dc.zero : Dc fun _ : E => (0:ℝ) := ⟨measurable_const,fun k => ⟨0,by simp⟩⟩
lemma Dc.add (h : Dc f) (k : Dc g) : Dc fun x => f x + g x := …  -- left out, as it's much like another proof
lemma Dc.sub (h : Dc f) (k : Dc g) : Dc fun x => f x - g x := (h.add (k.cm (-1))).cg fun x => by ring
lemma Dc.sum {ι} (s : Finset ι) {f : ι → E → ℝ} (h : ∀ i, Dc (f i)) : Dc fun x => ∑ i ∈ s, f i x := by
  classical
  induction s using Finset.induction with
  --> ⊢ Dc fun x => ∑ i ∈ ∅, f i x
  | empty => exact Dc.zero
  --> a : ι;  n : a ∉ s;  i : Dc fun x => ∑ i ∈ s, f i x  ⊢ Dc fun x => ∑ i ∈ insert a s, f i x
  | insert a s n i => simpa [n] using (h a).add i
lemma Dc.cs (c : Continuous f) (h : HasCompactSupport f) : Dc f := ⟨c.measurable,fun k => by
  --> ⊢ ∃ C, ∀ (x : E), |f x| * (1 + ‖x‖) ^ k ≤ C
  obtain ⟨C,h⟩ := (h.mul_right (f' := fun x => (1+‖x‖)^k)).exists_bound_of_continuous (by fun_prop)
  --> C : ℝ;  h : ∀ (x : E), ‖(f * fun x => (1 + ‖x‖) ^ k) x‖ ≤ C
  refine ⟨C,fun x => le_trans ?_ (h x)⟩
  --> x : E  ⊢ |f x| * (1 + ‖x‖) ^ k ≤ ‖(f * fun x => (1 + ‖x‖) ^ k) x‖
  simp [abs_of_nonneg (show 0 ≤ 1+‖x‖ by positivity)]⟩
def gau (s : ℝ) (x : E) := Real.exp (-s*‖x‖^2)
lemma gau_mul (s t : ℝ) (x : E) : gau s x * gau t x = gau (s+t) x := by simp only [gau, ← Real.exp_add]; congr 1; /-> ⊢ -s * ‖x‖ ^ 2 + -t * ‖x‖ ^ 2 = -(s + t) * ‖x‖ ^ 2 -/ ring
lemma gau_pos (s : ℝ) (x : E) : 0 < gau s x := Real.exp_pos _
lemma Dc.gau {s : ℝ} (h : 0 < s) : Dc (gau s : E → ℝ) := ⟨by unfold _root_.gau; fun_prop,fun k => ⟨Real.exp (k^2/s),fun x => by
  --> ⊢ |_root_.gau s x| * (1 + ‖x‖) ^ k ≤ Real.exp (↑k ^ 2 / s)
  rw [abs_of_pos (gau_pos _ _), add_comm]; unfold _root_.gau
  --> ⊢ Real.exp (-s * ‖x‖ ^ 2) * (‖x‖ + 1) ^ k ≤ Real.exp (↑k ^ 2 / s)
  grw [Real.add_one_le_exp]
  --> ⊢ Real.exp (-s * ‖x‖ ^ 2) * Real.exp ‖x‖ ^ k ≤ Real.exp (↑k ^ 2 / s)
  rw [← Real.exp_nat_mul, ← Real.exp_add, Real.exp_le_exp, le_div_iff₀ h]
  --> ⊢ (-s * ‖x‖ ^ 2 + ↑k * ‖x‖) * s ≤ ↑k ^ 2
  nlinarith [sq_nonneg (s*‖x‖-k/2), sq_nonneg (k:ℝ)]⟩⟩
lemma Dc.comp (h : Dc f) {T : F → E} (m : Measurable T) (b : ∀ x, ‖x‖ ≤ ‖T x‖) : Dc fun x => f (T x) :=
  ⟨h.1.comp m,fun k => let ⟨C,h⟩ := h.2 k; ⟨C,fun x => by grw [b x]; /-> ⊢ |(fun x => f (T x)) x| * (1 + ‖T x‖) ^ k ≤ C -/ exact h _⟩⟩
lemma Dc.pair {g : F → ℝ} (h : Dc f) (k : Dc g) (n : ℕ) : ∃ C, ∀ x y r, 0 ≤ r → r ≤ ‖x‖+‖y‖ → |f x * g y| * (1+r)^n ≤ C := by
  obtain ⟨C,h⟩ := h.2 n; obtain ⟨D,k⟩ := k.2 n
  --> C : ℝ;  h : ∀ (x : E), |f x| * (1 + ‖x‖) ^ n ≤ C;  D : ℝ;  k : ∀ (x : F), |g x| * (1 + ‖x‖) ^ n ≤ D
  refine ⟨C*D,fun x y r r0 r1 => ?_⟩
  --> x : E;  y : F;  r : ℝ;  r0 : 0 ≤ r;  r1 : r ≤ ‖x‖ + ‖y‖  ⊢ |f x * g y| * (1 + r) ^ n ≤ C * D
  have : 1+r ≤ (1+‖x‖)*(1+‖y‖) := by nlinarith [norm_nonneg x, norm_nonneg y]
  grw [this]
  --> ⊢ |f x * g y| * ((1 + ‖x‖) * (1 + ‖y‖)) ^ n ≤ C * D
  refine le_trans ?_ (mul_le_mul (h x) (k y) (by positivity) (le_trans (by positivity) (h x)))
  --> ⊢ |f x * g y| * ((1 + ‖x‖) * (1 + ‖y‖)) ^ n ≤ |f x| * (1 + ‖x‖) ^ n * (|g y| * (1 + ‖y‖) ^ n)
  rw [abs_mul, mul_pow]; apply le_of_eq; /-> ⊢ |f x| * |g y| * ((1 + ‖x‖) ^ n * (1 + ‖y‖) ^ n) = |f x| * (1 + ‖x‖) ^ n * (|g y| * (1 + ‖y‖) ^ n) -/ ring
lemma Dc.pr {g : F → ℝ} (h : Dc f) (k : Dc g) : Dc fun z : E × F => f z.1 * g z.2 :=
  ⟨(h.1.comp measurable_fst).mul (k.1.comp measurable_snd),fun n => let ⟨C,h⟩ := h.pair k n; ⟨C,fun z => h _ _ _ (norm_nonneg _) (by simp [Prod.norm_def])⟩⟩
end
section
variable {E : Type*} [NormedAddCommGroup E] [MeasureSpace E] [BorelSpace E] [NormedSpace ℝ E] [FiniteDimensional ℝ E] [(volume : Measure E).IsAddHaarMeasure] {f : E → ℝ}
lemma int_inv (C : ℝ) : Integrable fun x : E => C / (1+‖x‖)^(Module.finrank ℝ E+1) := by
  refine ((integrable_one_add_norm (E := E) (μ := volume) (r := (Module.finrank ℝ E+1:ℕ)) (by simp)).const_mul C).congr (.of_forall fun x => ?_)
  --> x : E  ⊢ (fun x => C * (1 + ‖x‖) ^ (-↑(Module.finrank ℝ E + 1))) x = … x
  dsimp only; rw [Real.rpow_neg (by positivity), Real.rpow_natCast]; /-> ⊢ C * ((1 + ‖x‖) ^ (Module.finrank ℝ E + 1))⁻¹ = C / (1 + ‖x‖) ^ (Module.finrank ℝ E + 1) -/ rfl
lemma Dc.hi (h : Dc f) : HI f (∫ x, f x) := by
  obtain ⟨C,k⟩ := h.2 (Module.finrank ℝ E+1)
  --> C : ℝ;  k : ∀ (x : E), |f x| * (1 + ‖x‖) ^ (Module.finrank ℝ E + 1) ≤ C
  exact ⟨(int_inv C).mono' h.1.aestronglyMeasurable (.of_forall fun x => (le_div_iff₀ (by positivity)).2 (k x)),rfl⟩
end
instance : (volume : Measure (Space × Space)).IsAddHaarMeasure := Measure.prod.instIsAddHaarMeasure _ _
macro "sc" : tactic => `(tactic| repeat' (with_reducible_and_instances refine Finset.sum_congr rfl fun _ _ => ?_))
macro "scr" : tactic => `(tactic| (sc; all_goals ring))
macro "sms" : tactic => `(tactic| simp only [Finset.mul_sum, Finset.sum_mul])
section
variable {ι κ μ ν M : Type*} [AddCommMonoid M]
lemma sc3 (s : Finset ι) (t : Finset κ) (u : Finset μ) (f : ι → κ → μ → M) : ∑ i ∈ s, ∑ j ∈ t, ∑ k ∈ u, f i j k = ∑ k ∈ u, ∑ i ∈ s, ∑ j ∈ t, f i j k :=
  (sum_congr rfl fun _ _ => sum_comm).trans sum_comm
lemma sc4 (s : Finset ι) (t : Finset κ) (u : Finset μ) (v : Finset ν) (f : ι → κ → μ → ν → M) : ∑ i ∈ s, ∑ j ∈ t, ∑ k ∈ u, ∑ l ∈ v, f i j k l = ∑ k ∈ u, ∑ l ∈ v, ∑ i ∈ s, ∑ j ∈ t, f i j k l :=
  (sc3 ..).trans (sum_congr rfl fun _ _ => sc3 ..)
variable [Fintype ι] [Fintype κ] {A B : ι → ι → ℝ}
def PS (A : ι → ι → ℝ) := ∀ x : ι → ℝ, 0 ≤ ∑ i, ∑ j, x i * A i j * x j
lemma PS.cg (h : PS A) (e : ∀ i j, A i j = B i j) : PS B := funext₂ e ▸ h
lemma PS.add (h : PS A) (k : PS B) : PS fun i j => A i j + B i j := fun x => by simpa only [mul_add, add_mul, sum_add_distrib] using add_nonneg (h x) (k x)
lemma PS.sum (s : Finset μ) {A : μ → ι → ι → ℝ} (h : ∀ k ∈ s, PS (A k)) : PS fun i j => ∑ k ∈ s, A k i j := fun x => by
  --> ⊢ 0 ≤ ∑ i, ∑ j, x i * (fun i j => ∑ k ∈ s, A k i j) i j * x j
  sms; rw [sc3]; /-> ⊢ 0 ≤ ∑ k ∈ s, ∑ i, ∑ j, x i * A k i j * x j -/ exact sum_nonneg fun k hk => h k hk x
open MatrixOrder in
lemma PS.dot (h : PS A) (k : PS B) (s : ∀ i j, B i j = B j i) : 0 ≤ ∑ i, ∑ j, A i j * B i j := by
  classical
  have : (Matrix.of B).PosSemidef := .of_dotProduct_mulVec_nonneg (by ext i j; simp [s i j]) fun x => by
    --> x : ι → ℝ  ⊢ 0 ≤ star x ⬝ᵥ (Matrix.of B).mulVec x
    simpa [dotProduct, Matrix.mulVec, mul_sum, mul_assoc] using k x
  obtain ⟨C,e⟩ := CStarAlgebra.nonneg_iff_eq_star_mul_self.1 this.nonneg
  --> C : Matrix ι ι ℝ;  e : Matrix.of B = star C * C
  have e (i j) : B i j = ∑ k, C k i * C k j := by simpa [Matrix.mul_apply] using congrFun₂ e i j
  simp only [e, mul_sum]; rw [sc3]
  --> ⊢ 0 ≤ ∑ k, ∑ i, ∑ j, A i j * (C k i * C k j)
  exact sum_nonneg fun k _ => (h (C k)).trans_eq (by scr)
lemma PS.two [DecidableEq ι] (h : PS A) (i j : ι) (t : ℝ) : 0 ≤ A i i + t*(A i j + A j i) + t^2*A j j := by
  have := h fun k => (if k = i then 1 else 0) + (if k = j then t else 0)
  --> this : 0 ≤ ∑ i_1, ∑ j_1, ((if i_1 = i then 1 else 0) + if i_1 = j then t else 0) * A i_1 j_1 * ((if j_1 = i then 1 else 0) + if j_1 = j then t else 0)
  simp [add_mul, mul_add, sum_add_distrib] at this; /-> this : 0 ≤ A i i + t * A j i + (A i j * t + t * A j j * t) -/ linarith
lemma PS.bd (h : PS A) (s : ∀ i j, A i j = A j i) (i j) : |A i j| ≤ ∑ k, A k k := by
  classical
  have d (i) : A i i ≤ ∑ k, A k k := single_le_sum (f := fun k => A k k) (fun k _ => by simpa using h.two k k 0) (mem_univ i)
  rw [abs_le]; /-> ⊢ -∑ k, A k k ≤ A i j ∧ A i j ≤ ∑ k, A k k -/ constructor <;> linarith [d i, d j, h.two i j 1, h.two i j (-1), s i j]
end
def kd {ι} [DecidableEq ι] (i j : ι) : ℝ := if i = j then 1 else 0
lemma kd_comm {ι} [DecidableEq ι] (i j : ι) : kd i j = kd j i := by simp [kd, eq_comm]
open Function
abbrev Cf := Fin 17 → Space
lemma mp_sw (i : Fin 17) : MeasurePreserving fun z : Cf × Space => (update z.1 i z.2, z.1 i) := by
  have a := volume_preserving_piFinSuccAbove (fun _ : Fin 17 => Space) i
  --> a : MeasurePreserving (⇑(MeasurableEquiv.piFinSuccAbove (fun x => Space) i)) volume volume
  have s {A B : Type} [MeasureSpace A] [MeasureSpace B] [SFinite (volume : Measure A)] [SFinite (volume : Measure B)] : MeasurePreserving (Prod.swap : A × B → _) := Measure.measurePreserving_swap
  --> s : ∀ {A B : Type} [inst : MeasureSpace A] [inst_1 : MeasureSpace B] [SFinite volume] [SFinite volume], MeasurePreserving Prod.swap volume volume
  have I := MeasurePreserving.id (volume : Measure Space)
  --> I : MeasurePreserving id volume volume
  have := (((a.symm.comp s).prod I).comp s).comp (volume_preserving_prodAssoc.comp (a.prod I))
  --> this : MeasurePreserving ((Prod.map (⇑(MeasurableEquiv.piFinSuccAbove (fun x => Space) i).symm ∘ Prod.swap) id ∘ Prod.swap) ∘ ⇑MeasurableEquiv.prodAssoc ∘ Prod.map (⇑(MeasurableEquiv.piFinSuccAbove (fun x => Space) i)) id) (volume.prod volume) (volume.prod volume)
  convert! this using 1
  --> ⊢ … = (Prod.map (⇑(MeasurableEquiv.piFinSuccAbove (fun x => Space) i).symm ∘ Prod.swap) id ∘ Prod.swap) ∘ ⇑MeasurableEquiv.prodAssoc ∘ Prod.map (⇑(MeasurableEquiv.piFinSuccAbove (fun x => Space) i)) id
  funext z; refine Prod.ext ?_ rfl
  --> z : Cf × Space  ⊢ (update z.1 i z.2, z.1 i).1 = ((… ∘ …) z).1
  exact (Fin.insertNth_removeNth i z.2 z.1).symm
lemma HI.sl {F : Cf → ℝ} {g : Space → ℝ} {a} (h : HI F a) (k : HI g 1) (i) : HI (fun x : Cf => (∫ y, F (update x i y)) * g (x i)) a :=
  ((h.pr k).mp (mp_sw i)).fub.cg (fun x => by dsimp only; rw [integral_mul_const]) (mul_one a)
lemma HI.sl2 {F : Cf → ℝ} {g : Space → ℝ} {a} (h : HI F a) (k : HI g 1) {i j} (n : i ≠ j) :
    HI (fun x : Cf => (∫ y, ∫ z, F (update (update x i y) j z)) * g (x j) * g (x i)) a :=
  ((h.sl k j).sl k i).cg (fun x => by simp only [update_of_ne n.symm, integral_mul_const]) rfl
lemma nrm_up (x : Cf) (i y) : ‖x‖ ≤ ‖x i‖ + ‖update x i y‖ := (pi_norm_le_iff_of_nonneg (by positivity)).2 fun j => by
  --> ⊢ ‖x j‖ ≤ ‖x i‖ + ‖update x i y‖
  by_cases h : j = i
  --> h : j = i
  · simp [h]
  --> h : ¬j = i
  · have := norm_le_pi_norm (update x i y) j; rw [update_of_ne h] at this; /-> this : ‖x j‖ ≤ ‖update x i y‖ -/ linarith [norm_nonneg (x i)]
lemma Dc.up {u : Cf → ℝ} (h : Dc u) (x i) : Dc fun y => u (update x i y) := h.comp (by fun_prop) fun y => by simpa using norm_le_pi_norm (update x i y) i
lemma Dc.up2 {u : Cf → ℝ} (h : Dc u) (x) {i j} (n : i ≠ j) : Dc fun y : Space × Space => u (update (update x i y.1) j y.2) := h.comp (by fun_prop) fun y =>
  max_le (by simpa [n] using norm_le_pi_norm (update (update x i y.1) j y.2) i) (by simpa using norm_le_pi_norm (update (update x i y.1) j y.2) j)
lemma Md.ap {f : Space → ℝ} (h : Md f) (i) : Md fun x : Cf => f (x i) := by
  obtain ⟨m,k,C,h⟩ := h
  --> m : Measurable f;  k : ℕ;  C : ℝ;  h : ∀ (x : Space), |f x| ≤ C * (1 + ‖x‖) ^ k
  have : 0 ≤ C := by simpa using (abs_nonneg _).trans (h 0)
  exact ⟨by fun_prop,k,C,fun x => by grw [h, norm_le_pi_norm x i]⟩
lemma ex_g : ∃ g : Space → ℝ, Dc g ∧ HI g 1 ∧ ∀ x, 0 ≤ g x := by
  have d := Dc.gau (E := Space) one_pos
  --> d : Dc (gau 1)
  have : 0 < ∫ x : Space, gau 1 x := by
    have := d.hi.i; unfold gau at this ⊢; /-> this : Integrable (fun x => Real.exp (-1 * ‖x‖ ^ 2)) volume  ⊢ 0 < ∫ (x : Space), Real.exp (-1 * ‖x‖ ^ 2) -/ exact integral_exp_pos this
  exact ⟨_,d.cm (∫ x : Space, gau 1 x)⁻¹,(d.hi.cm _).cg (fun _ => rfl) (inv_mul_cancel₀ this.ne'),fun x => mul_nonneg (inv_pos.2 this).le (gau_pos 1 x).le⟩
def ck (x : Space) : ℝ := if ‖x‖ ≤ 1 then 1/‖x‖ else 0
lemma ck_int : Integrable ck := by
  refine (integrable_fun_norm_addHaar volume (E := Space) (f := fun r => if r ≤ 1 then 1/r else 0)).2 ?_
  --> ⊢ IntegrableOn (fun y => y ^ (Module.finrank ℝ Space - 1) • if y ≤ 1 then 1 / y else 0) (Set.Ioi 0) volume
  refine (((continuous_id.integrableOn_Icc (a := (0:ℝ)) (b := 1)).integrable_indicator measurableSet_Icc).integrableOn).congr_fun (fun r (h : 0 < r) => ?_) measurableSet_Ioi
  --> r : ℝ;  h : 0 < r
  --> ⊢ (Set.Icc 0 1).indicator id r = r ^ (Module.finrank ℝ Space - 1) • if r ≤ 1 then 1 / r else 0
  simp [Set.indicator, h.le]; /-> ⊢ (if r ≤ 1 then r else 0) = if r ≤ 1 then r ^ 2 * r⁻¹ else 0 -/ split_ifs <;> field_simp
lemma ck_m : Measurable ck := Measurable.ite (measurableSet_le (by fun_prop) (by fun_prop)) (by fun_prop) (by fun_prop)
lemma ck_bd (x : Space) : |1/‖x‖ - ck x| ≤ 1 := by
  unfold ck; split_ifs with h <;> simp; /-> h : ¬‖x‖ ≤ 1  ⊢ ‖x‖⁻¹ ≤ 1 -/ exact inv_le_one_of_one_le₀ (by linarith)
lemma Dc.cou1 {u : Space → ℝ} (h : Dc u) : Integrable fun x => 1/‖x‖ * u x := by
  obtain ⟨C,k⟩ := h.bd
  --> C : ℝ;  k : ∀ (x : Space), |u x| ≤ C
  have := ck_m
  --> this : Measurable ck
  exact ((((Md.bd (by fun_prop) 1 ck_bd).dc h).hi.i).add (ck_int.mul_bdd h.1.aestronglyMeasurable (.of_forall k))).congr (.of_forall fun x => by simp; /-> x : Space  ⊢ (‖x‖⁻¹ - ck x) * u x + ck x * u x = ‖x‖⁻¹ * u x -/ ring)
lemma Dc.cou {u : Cf → ℝ} (h : Dc u) {i j} (n : i ≠ j) : Integrable fun x : Cf => 1/‖x i - x j‖ * u x := by
  obtain ⟨g,d,k,-⟩ := ex_g
  --> g : Space → ℝ;  d : Dc g;  k : HI g 1
  obtain ⟨C,b⟩ := d.pair h (Module.finrank ℝ Cf+1)
  --> C : ℝ
  --> b : ∀ (x : Space) (y : Cf) (r : ℝ), 0 ≤ r → r ≤ ‖x‖ + ‖y‖ → |g x * u y| * (1 + r) ^ (Module.finrank ℝ Cf + 1) ≤ C
  have := ck_m; have := h.1; have := d.1
  --> this✝¹ : Measurable ck;  this✝ : Measurable u;  this : Measurable g
  have m : MeasurePreserving fun z : Cf × Space => (z.1, z.2 - z.1 j) :=
    (MeasurePreserving.id volume).skew_product (g := fun (x : Cf) y => y - x j) (by unfold uncurry; fun_prop) (.of_forall fun x => map_sub_right_eq_self _ _)
  have I : Integrable fun z : Cf × Space => g (z.1 i) * u (update z.1 i z.2) * ck (z.2 - z.1 j) := by
    refine (m.integrable_comp_of_integrable ((int_inv (E := Cf) C).mul_prod ck_int.norm)).mono' (Measurable.aestronglyMeasurable (by fun_prop)) (.of_forall fun z => ?_)
    --> z : Cf × Space
    --> ⊢ ‖…‖ ≤ ((fun z => C / (1 + ‖z.1‖) ^ (Module.finrank ℝ Cf + 1) * ‖ck z.2‖) ∘ fun z => (z.1, z.2 - z.1 j)) z
    rw [norm_mul]
    --> ⊢ ‖g (z.1 i) * u (update z.1 i z.2)‖ * ‖ck (z.2 - z.1 j)‖ ≤ …
    exact mul_le_mul_of_nonneg_right ((le_div_iff₀ (by positivity)).2 (b _ _ _ (norm_nonneg _) (nrm_up ..))) (norm_nonneg _)
  refine ((((Md.bd (by fun_prop) 1 fun x : Cf => ck_bd (x i - x j)).dc h).hi.i).add ((HI.mk I rfl).mp (mp_sw i)).fub.i).congr (.of_forall fun x => ?_)
  --> x : Cf
  --> ⊢ ((fun x => (1 / ‖x i - x j‖ - ck (x i - x j)) * u x) + fun x => ∫ (y : Space), g ((update (x, y).1 i (x, y).2, (x, y).1 i).1 i) * u (update (update (x, y).1 i (x, y).2, (x, y).1 i).1 i (update (x, y).1 i (x, y).2, (x, y).1 i).2) * ck ((update (x, y).1 i (x, y).2, (x, y).1 i).2 - (update (x, y).1 i (x, y).2, (x, y).1 i).1 j)) x = (fun x => 1 / ‖x i - x j‖ * u x) x
  simp [n.symm, integral_mul_const, k.e]; /-> ⊢ (‖x i - x j‖⁻¹ - ck (x i - x j)) * u x + u x * ck (x i - x j) = ‖x i - x j‖⁻¹ * u x -/ ring
end

noncomputable section -- Alg
open RealInnerProductSpace
section
variable {ι : Type} [Fintype ι] [DecidableEq ι]
structure RDM (γ : ι → ι → ℝ) (Γ : ι → ι → ι → ι → ℝ) : Prop where
  s1 : ∀ p q, γ p q = γ q p
  s2 : ∀ p q r s, Γ p q r s = Γ r s p q
  s3 : ∀ p q r s, Γ p q r s = Γ q p s r
  g : PS γ
  D : PS fun a b : ι × ι => Γ a.1 a.2 b.1 b.2
  G0 : PS fun a b : ι × ι => Γ a.1 b.2 a.2 b.1 + kd a.2 b.2 * γ a.1 b.1 - γ a.1 a.2 * γ b.1 b.2
  G1 : PS fun a b : ι × ι => 3 * (kd a.2 b.2 * γ a.1 b.1) - Γ a.1 b.2 a.2 b.1 - 2 * Γ a.1 b.2 b.1 a.2
  Z : PS fun p r => 16 * γ p r - ∑ q, Γ p q r q
  Y : PS fun p r => 2 * kd p r * (17 - ∑ q, γ q q) - (16 * γ p r - ∑ q, Γ p q r q)
  n : 0 ≤ 272 - 32 * ∑ q, γ q q + ∑ p, ∑ q, Γ p q p q
variable {V : Type} [SeminormedAddCommGroup V] [InnerProductSpace ℝ V]
lemma PS.gram {κ} [Fintype κ] (v : κ → V) : PS fun a b => ⟪v a, v b⟫ := fun x => by
  --> ⊢ 0 ≤ ∑ i, ∑ j, x i * (fun a b => ⟪v a, v b⟫) i j * x j
  refine (real_inner_self_nonneg (x := ∑ a, x a • v a)).trans_eq ?_
  --> ⊢ ⟪∑ a, x a • v a, ∑ a, x a • v a⟫ = ∑ i, ∑ j, x i * (fun a b => ⟪v a, v b⟫) i j * x j
  rw [sum_inner]; simp only [inner_sum, real_inner_smul_left, real_inner_smul_right]; /-> ⊢ ∑ x_1, ∑ x_2, x x_2 * (x x_1 * ⟪v x_1, v x_2⟫) = ∑ x_1, ∑ x_2, x x_1 * ⟪v x_1, v x_2⟫ * x x_2 -/ scr
structure Ops (ι V : Type) [DecidableEq ι] [SeminormedAddCommGroup V] [InnerProductSpace ℝ V] where
  e : Fin 17 → ι → ι → V →ₗ[ℝ] V
  P : Fin 17 → Fin 17 → V →ₗ[ℝ] V
  ψ : V
  adj : ∀ i p q u v, ⟪e i p q u, v⟫ = ⟪u, e i q p v⟫
  mul : ∀ i p q r s u, e i p q (e i r s u) = kd q r • e i p s u
  com : ∀ i j, i ≠ j → ∀ p q r s u, e i p q (e j r s u) = e j r s (e i p q u)
  Pa : ∀ i j u v, ⟪P i j u, v⟫ = ⟪u, P i j v⟫
  PP : ∀ i j u, P i j (P i j u) = u
  P3 : ∀ i j k u, P i j (P i k u) = P j (Equiv.swap i j k) (P i j u)
  Pe : ∀ i j k p q u, P i j (e k p q u) = e (Equiv.swap i j k) p q (P i j u)
  ex : ∀ i j, i ≠ j → ∀ p q r s u, e i p r (e j q s (P i j u)) = e i p s (e j q r u)
  pa : ∀ i j : Fin 17, i ≠ j → (i.val < 9 ↔ j.val < 9) → P i j ψ = -ψ
  no : ⟪ψ,ψ⟫ = 1
lemma off_sym (f : Fin 17 → Fin 17 → ℝ) : ∑ i, ∑ j ∈ univ.erase i, f i j = ∑ i, ∑ j ∈ univ.erase i, f j i :=
  sum_comm' (by simp [eq_comm])
namespace Ops
variable (O : Ops ι V)
def γ (p q) := ∑ i, ⟪O.ψ, O.e i p q O.ψ⟫
def Γ (p q r s) := ∑ i, ∑ j ∈ univ.erase i, ⟪O.ψ, O.e i p r (O.e j q s O.ψ)⟫
def Q (i : Fin 17) : V →ₗ[ℝ] V := LinearMap.id - ∑ q, O.e i q q
lemma Qd (i u) : O.Q i u = u - ∑ q, O.e i q q u := by simp [Q]
lemma Qa (i u v) : ⟪O.Q i u, v⟫ = ⟪u, O.Q i v⟫ := by simp [Qd, inner_sub_left, inner_sub_right, sum_inner, inner_sum, O.adj]
lemma QQ (i u) : O.Q i (O.Q i u) = O.Q i u := by
  rw [Qd]; /-> ⊢ (O.Q i) u - ∑ q, (O.e i q q) ((O.Q i) u) = (O.Q i) u -/ simp [Qd, O.mul, kd, ite_smul]
lemma Qe {i j} (h : i ≠ j) (p q u) : O.Q j (O.e i p q u) = O.e i p q (O.Q j u) := by simp [Qd, O.com i j h]
lemma flip (u : V) (i) (S : Finset (Fin 17)) (hi : i ∉ S) (h : ∀ j ∈ S, ∀ k ∈ S, j ≠ k → O.P j k u = -u) : 0 ≤ ⟪u,u⟫ - ∑ j ∈ S, ⟪u, O.P i j u⟫ := by
  have a : ∀ j ∈ S, ∑ k ∈ S, ⟪O.P i j u, O.P i k u⟫ = ⟪u,u⟫ + (1-S.card) * ⟪u, O.P i j u⟫ := fun j hj => by
    --> j : Fin 17;  hj : j ∈ S
    --> ⊢ ∑ k ∈ S, ⟪(O.P i j) u, (O.P i k) u⟫ = ⟪u, u⟫ + (1 - ↑(#S)) * ⟪u, (O.P i j) u⟫
    rw [← add_sum_erase _ _ hj, O.Pa, O.PP, sum_congr rfl (g := fun _ => -⟪u, O.P i j u⟫), sum_erase_eq_sub hj]
    --> ⊢ ⟪u, u⟫ + (∑ x ∈ S, -⟪u, (O.P i j) u⟫ - -⟪u, (O.P i j) u⟫) = ⟪u, u⟫ + (1 - ↑(#S)) * ⟪u, (O.P i j) u⟫
    · simp; /-> ⊢ -(↑(#S) * ⟪u, (O.P i j) u⟫) + ⟪u, (O.P i j) u⟫ = (1 - ↑(#S)) * ⟪u, (O.P i j) u⟫ -/ ring
    --> ⊢ ∀ x ∈ S.erase j, ⟪(O.P i j) u, (O.P i x) u⟫ = -⟪u, (O.P i j) u⟫
    intro k hk; rw [mem_erase] at hk
    --> k : Fin 17;  hk : k ≠ j ∧ k ∈ S  ⊢ ⟪(O.P i j) u, (O.P i k) u⟫ = -⟪u, (O.P i j) u⟫
    rw [O.Pa, O.P3, Equiv.swap_apply_of_ne_of_ne (by grind) hk.1, ← O.Pa, h j hj k hk.2 hk.1.symm, inner_neg_left]
  have b := real_inner_self_nonneg (x := u - ∑ j ∈ S, O.P i j u)
  --> b : 0 ≤ ⟪u - ∑ j ∈ S, (O.P i j) u, u - ∑ j ∈ S, (O.P i j) u⟫
  rw [real_inner_sub_sub_self, sum_inner] at b; simp only [inner_sum] at b
  --> b : 0 ≤ ⟪u, u⟫ - 2 * ∑ i_1 ∈ S, ⟪u, (O.P i i_1) u⟫ + ∑ x ∈ S, ∑ i_1 ∈ S, ⟪(O.P i x) u, (O.P i i_1) u⟫
  rw [sum_congr rfl a, sum_add_distrib, ← mul_sum, sum_const, nsmul_eq_mul] at b
  --> b : 0 ≤ … + (↑(#S) * ⟪u, u⟫ + (1 - ↑(#S)) * ∑ i_1 ∈ S, ⟪u, (O.P i i_1) u⟫)
  exact nonneg_of_mul_nonneg_right (a := (1+S.card:ℝ)) (by linarith) (by positivity)
lemma pauli (u : V) (S : Finset (Fin 17)) (h : ∀ j ∈ S, ∀ k ∈ S, j ≠ k → O.P j k u = -u) : PS fun p r => kd p r * ⟪u,u⟫ - ∑ j ∈ S, ⟪u, O.e j p r u⟫ := fun x => by
  --> ⊢ 0 ≤ ∑ i, ∑ j, x i * (fun p r => kd p r * ⟪u, u⟫ - ∑ j ∈ S, ⟪u, (O.e j p r) u⟫) i j * x j
  set n := ∑ p, x p * x p with hn
  by_cases n0 : n = 0
  --> n0 : n = 0
  · simp [fun p => mul_self_eq_zero.1 ((sum_eq_zero_iff_of_nonneg fun p _ => mul_self_nonneg (x p)).1 n0 p (mem_univ _))]
  --> n0 : ¬n = 0
  have np : 0 < n := lt_of_le_of_ne' (sum_nonneg fun _ _ => mul_self_nonneg _) n0
  let F (j) := ∑ p, ∑ r, (x p * x r) • O.e j p r u
  have f (j v) : ⟪v, F j⟫ = ∑ p, ∑ r, x p * x r * ⟪v, O.e j p r u⟫ := by simp only [F, inner_sum, real_inner_smul_right]
  have ff (j k) : ⟪F j, F k⟫ = ∑ p, ∑ r, ∑ q, ∑ s, x p * x r * x q * x s * ⟪u, O.e j r p (O.e k q s u)⟫ := by
    rw [real_inner_comm, f]; sc; rw [real_inner_comm, f]; simp only [mul_sum, O.adj]; /-> x✝³ : ι;  x✝² : x✝³ ∈ univ;  x✝¹ : ι;  x✝ : x✝¹ ∈ univ  ⊢ ∑ x_1, ∑ i, x x✝³ * x x✝¹ * (x x_1 * x i * ⟪u, (O.e j x✝¹ x✝³) ((O.e k x_1 i) u)⟫) = ∑ q, ∑ s, x x✝³ * x x✝¹ * x q * x s * ⟪u, (O.e j x✝¹ x✝³) ((O.e k q s) u)⟫ -/ scr
  have a : ∀ j ∈ S, ∑ k ∈ S, ⟪F j, F k⟫ = n * ⟪u, F j⟫ := fun j hj => by
    --> j : Fin 17;  hj : j ∈ S  ⊢ ∑ k ∈ S, ⟪F j, F k⟫ = n * ⟪u, F j⟫
    rw [sum_eq_single_of_mem j hj]
    --> ⊢ ⟪F j, F j⟫ = n * ⟪u, F j⟫
    · rw [ff, f, hn, sum_mul]; sc; rw [mul_sum]; sc; rw [sum_comm, mul_sum]; sc
      --> x✝⁵ : ι;  x✝⁴ : x✝⁵ ∈ univ;  x✝³ : ι;  x✝² : x✝³ ∈ univ;  x✝¹ : ι;  x✝ : x✝¹ ∈ univ
      --> ⊢ ∑ x_1, x x✝⁵ * x x✝³ * x x_1 * x x✝¹ * ⟪u, (O.e j x✝³ x✝⁵) ((O.e j x_1 x✝¹) u)⟫ = x x✝⁵ * x x✝⁵ * (x x✝³ * x x✝¹ * ⟪u, (O.e j x✝³ x✝¹) u⟫)
      simp only [O.mul, real_inner_smul_right]; simp [kd]; /-> ⊢ x x✝⁵ * x x✝³ * x x✝⁵ * x x✝¹ * ⟪u, (O.e j x✝³ x✝¹) u⟫ = … -/ ring
    --> ⊢ ∀ b ∈ S, b ≠ j → ⟪F j, F b⟫ = 0
    intro k hk n
    --> hn : n✝ = ∑ p, x p * x p;  n0 : ¬n✝ = 0;  np : 0 < n✝;  k : Fin 17;  hk : k ∈ S;  n : k ≠ j
    --> ⊢ ⟪F j, F k⟫ = 0
    suffices ⟪F j, F k⟫ = -⟪F j, F k⟫ by linarith
    rw [ff]; simp only [← sum_neg_distrib]
    --> ⊢ ∑ p, ∑ r, ∑ q, ∑ s, x p * x r * x q * x s * ⟪u, (O.e j r p) ((O.e k q s) u)⟫ = ∑ x_1, ∑ x_2, ∑ x_3, ∑ x_4, -(x x_1 * x x_2 * x x_3 * x x_4 * ⟪u, (O.e j x_2 x_1) ((O.e k x_3 x_4) u)⟫)
    conv_lhs => rw [sc4, sum_comm]; enter [2,s]; rw [sc3]; enter [2,r]
    --> ⊢ ∑ s, ∑ r, ∑ i, ∑ j_1, x j_1 * x r * x i * x s * ⟪u, (O.e j r j_1) ((O.e k i s) u)⟫ = …
    sc; rw [← O.ex j k n.symm, h j hj k hk n.symm]; simp only [map_neg, inner_neg_right]; /-> x✝⁷ : ι;  x✝⁶ : x✝⁷ ∈ univ;  x✝⁵ : ι;  x✝⁴ : x✝⁵ ∈ univ;  x✝³ : ι;  x✝² : x✝³ ∈ univ;  x✝¹ : ι;  x✝ : x✝¹ ∈ univ  ⊢ x x✝¹ * x x✝⁵ * x x✝³ * x x✝⁷ * -⟪u, (O.e j x✝⁵ x✝⁷) ((O.e k x✝³ x✝¹) u)⟫ = -(x x✝⁷ * x x✝⁵ * x x✝³ * x x✝¹ * ⟪u, (O.e j x✝⁵ x✝⁷) ((O.e k x✝³ x✝¹) u)⟫) -/ ring
  have b := real_inner_self_nonneg (x := n • u - ∑ j ∈ S, F j)
  --> b : 0 ≤ ⟪n • u - ∑ j ∈ S, F j, n • u - ∑ j ∈ S, F j⟫
  rw [real_inner_sub_sub_self, sum_inner] at b; simp only [inner_sum, real_inner_smul_left, real_inner_smul_right] at b
  --> b : 0 ≤ n * (n * ⟪u, u⟫) - 2 * ∑ x ∈ S, n * ⟪u, F x⟫ + ∑ x ∈ S, ∑ i ∈ S, ⟪F x, F i⟫
  rw [sum_congr rfl a] at b; simp only [← mul_sum] at b
  --> b : 0 ≤ n * (n * ⟪u, u⟫) - 2 * (n * ∑ i ∈ S, ⟪u, F i⟫) + n * ∑ i ∈ S, ⟪u, F i⟫
  refine (nonneg_of_mul_nonneg_right (a := n) (b := n*⟪u,u⟫ - ∑ j ∈ S, ⟪u, F j⟫) (by linarith) np).trans_eq ?_
  --> ⊢ n * ⟪u, u⟫ - ∑ j ∈ S, ⟪u, F j⟫ = …
  simp only [mul_sub, sub_mul, sum_sub_distrib, f]; congr 1
  --> ⊢ n * ⟪u, u⟫ = ∑ x_1, ∑ x_2, x x_1 * (kd x_1 x_2 * ⟪u, u⟫) * x x_2
  · rw [hn, sum_mul]; sc; simp [kd]; /-> x✝¹ : ι;  x✝ : x✝¹ ∈ univ  ⊢ x x✝¹ * x x✝¹ * ‖u‖ ^ 2 = x x✝¹ * ‖u‖ ^ 2 * x x✝¹ -/ ring
  --> ⊢ ∑ x_1 ∈ S, ∑ p, ∑ r, x p * x r * ⟪u, (O.e x_1 p r) u⟫ = ∑ x_1, ∑ x_2, (x x_1 * ∑ j ∈ S, ⟪u, (O.e j x_1 x_2) u⟫) * x x_2
  · rw [← sc3]; sms; /-> ⊢ ∑ i, ∑ j, ∑ k ∈ S, x i * x j * ⟪u, (O.e k i j) u⟫ = ∑ x_1, ∑ x_2, ∑ i ∈ S, x x_1 * ⟪u, (O.e i x_1 x_2) u⟫ * x x_2 -/ scr
lemma zz (p r) : 16 * O.γ p r - ∑ q, O.Γ p q r q = ∑ i, ∑ j ∈ univ.erase i, ⟪O.ψ, O.e i p r (O.Q j O.ψ)⟫ := by
  simp only [Qd, map_sub, map_sum, inner_sub_right, inner_sum, sum_sub_distrib, γ, Γ]; congr 1
  --> ⊢ 16 * ∑ i, ⟪O.ψ, (O.e i p r) O.ψ⟫ = ∑ x, ∑ x_1 ∈ univ.erase x, ⟪O.ψ, (O.e x p r) O.ψ⟫
  · simp [mul_sum]
  --> ⊢ ∑ q, ∑ i, ∑ j ∈ univ.erase i, ⟪O.ψ, (O.e i p r) ((O.e j q q) O.ψ)⟫ = ∑ x, ∑ x_1 ∈ univ.erase x, ∑ i, ⟪O.ψ, (O.e x p r) ((O.e x_1 i i) O.ψ)⟫
  · rw [sum_comm]; sc; /-> x✝¹ : Fin 17;  x✝ : x✝¹ ∈ univ  ⊢ ∑ x, ∑ j ∈ univ.erase x✝¹, ⟪O.ψ, (O.e x✝¹ p r) ((O.e j x x) O.ψ)⟫ = ∑ x ∈ univ.erase x✝¹, ∑ i, ⟪O.ψ, (O.e x✝¹ p r) ((O.e x i i) O.ψ)⟫ -/ rw [sum_comm]
lemma rep (o : ι) : RDM O.γ O.Γ := by
  have s1 (p q) : O.γ p q = O.γ q p := by unfold γ; sc; /-> x✝¹ : Fin 17;  x✝ : x✝¹ ∈ univ  ⊢ ⟪O.ψ, (O.e x✝¹ p q) O.ψ⟫ = ⟪O.ψ, (O.e x✝¹ q p) O.ψ⟫ -/ rw [← O.adj, real_inner_comm]
  have k1 (p : ι) : kd p p = 1 := if_pos rfl
  have ne {i j : Fin 17} (h : j ∈ univ.erase i) : i ≠ j := (ne_of_mem_erase h).symm
  have nq : 17 - ∑ q, O.γ q q = ∑ i, ⟪O.ψ, O.Q i O.ψ⟫ := by
    simp only [Qd, inner_sub_right, inner_sum, O.no, sum_sub_distrib, γ]; rw [sum_comm]; /-> ⊢ 17 - ∑ y, ∑ x, ⟪O.ψ, (O.e y x x) O.ψ⟫ = ∑ x, 1 - ∑ x, ∑ i, ⟪O.ψ, (O.e x i i) O.ψ⟫ -/ simp
  refine ⟨s1,?_,?_,?_,?_,?_,?_,?_,?_,?_⟩
  --> ⊢ ∀ (p q r s : ι), O.Γ p q r s = O.Γ r s p q
  · intro p q r s; unfold Γ; sc; /-> p q r s : ι;  x✝³ : Fin 17;  x✝² : x✝³ ∈ univ;  x✝¹ : Fin 17;  x✝ : x✝¹ ∈ univ.erase x✝³  ⊢ ⟪O.ψ, (O.e x✝³ p r) ((O.e x✝¹ q s) O.ψ)⟫ = ⟪O.ψ, (O.e x✝³ r p) ((O.e x✝¹ s q) O.ψ)⟫ -/ rw [O.com _ _ (ne ‹_›), ← O.adj, ← O.adj, real_inner_comm]
  --> ⊢ ∀ (p q r s : ι), O.Γ p q r s = O.Γ q p s r
  · intro p q r s; unfold Γ; rw [off_sym]; sc; /-> p q r s : ι;  x✝³ : Fin 17;  x✝² : x✝³ ∈ univ;  x✝¹ : Fin 17;  x✝ : x✝¹ ∈ univ.erase x✝³  ⊢ ⟪O.ψ, (O.e x✝¹ p r) ((O.e x✝³ q s) O.ψ)⟫ = ⟪O.ψ, (O.e x✝³ q s) ((O.e x✝¹ p r) O.ψ)⟫ -/ rw [O.com _ _ (ne ‹_›).symm]
  --> ⊢ PS O.γ
  · exact (PS.sum univ fun i _ => PS.gram fun p => O.e i o p O.ψ).cg fun p q => by simp [γ, O.adj, O.mul, k1]
  --> ⊢ PS fun a b => O.Γ a.1 a.2 b.1 b.2
  · refine (PS.sum univ fun i _ => PS.sum (univ.erase i) fun j _ => PS.gram fun a : ι × ι => O.e j o a.2 (O.e i o a.1 O.ψ)).cg fun p q => ?_
    --> p q : ι × ι
    --> ⊢ ∑ k, ∑ k_1 ∈ univ.erase k, ⟪(O.e k_1 o p.2) ((O.e k o p.1) O.ψ), (O.e k_1 o q.2) ((O.e k o q.1) O.ψ)⟫ = O.Γ p.1 p.2 q.1 q.2
    unfold Γ; sc; /-> x✝³ : Fin 17;  x✝² : x✝³ ∈ univ;  x✝¹ : Fin 17;  x✝ : x✝¹ ∈ univ.erase x✝³  ⊢ ⟪(O.e x✝¹ o p.2) ((O.e x✝³ o p.1) O.ψ), (O.e x✝¹ o q.2) ((O.e x✝³ o q.1) O.ψ)⟫ = ⟪O.ψ, (O.e x✝³ p.1 q.1) ((O.e x✝¹ p.2 q.2) O.ψ)⟫ -/ rw [O.adj, O.mul, k1, one_smul, ← O.com _ _ (ne ‹_›), O.adj, O.mul, k1, one_smul]
  --> ⊢ PS fun a b => O.Γ a.1 b.2 a.2 b.1 + kd a.2 b.2 * O.γ a.1 b.1 - O.γ a.1 a.2 * O.γ b.1 b.2
  · refine (PS.gram fun a : ι × ι => ∑ i, O.e i a.2 a.1 O.ψ - O.γ a.1 a.2 • O.ψ).cg fun a b => ?_
    --> a b : ι × ι
    --> ⊢ ⟪∑ i, (O.e i a.2 a.1) O.ψ - O.γ a.1 a.2 • O.ψ, ∑ i, (O.e i b.2 b.1) O.ψ - O.γ b.1 b.2 • O.ψ⟫ = …
    have h (p q) : ⟪O.ψ, ∑ i, O.e i q p O.ψ⟫ = O.γ p q := by rw [s1, inner_sum]; /-> ⊢ ∑ i, ⟪O.ψ, (O.e i q p) O.ψ⟫ = O.γ q p -/ rfl
    simp only [inner_sub_left, inner_sub_right, real_inner_smul_left, real_inner_smul_right, O.no, h, (real_inner_comm _ _).trans (h _ _)]
    --> ⊢ ⟪∑ i, (O.e i a.2 a.1) O.ψ, ∑ i, (O.e i b.2 b.1) O.ψ⟫ - O.γ a.1 a.2 * O.γ b.1 b.2 - (O.γ b.1 b.2 * O.γ a.1 a.2 - O.γ b.1 b.2 * (O.γ a.1 a.2 * 1)) = …
    rw [sum_inner]; simp [Γ, inner_sum, O.adj, O.mul, real_inner_smul_right, ← mul_sum]; unfold γ; /-> ⊢ ∑ x, ∑ i, ⟪O.ψ, (O.e x a.1 a.2) ((O.e i b.2 b.1) O.ψ)⟫ = ∑ x, ∑ j, ⟪O.ψ, (O.e x a.1 a.2) ((O.e j b.2 b.1) O.ψ)⟫ - kd a.2 b.2 * ∑ i, ⟪O.ψ, (O.e i a.1 b.1) O.ψ⟫ + kd a.2 b.2 * ∑ i, ⟪O.ψ, (O.e i a.1 b.1) O.ψ⟫ -/ ring
  --> ⊢ PS fun a b => 3 * (kd a.2 b.2 * O.γ a.1 b.1) - O.Γ a.1 b.2 a.2 b.1 - 2 * O.Γ a.1 b.2 b.1 a.2
  · let sg (i : Fin 17) : ℝ := if i.val < 9 then 1 else -1
    let S (i : Fin 17) := (univ.erase i).filter fun j => ¬(i.val < 9 ↔ j.val < 9)
    have h (i) : PS fun a b : ι × ι => ⟪O.e i a.2 a.1 O.ψ, O.e i b.2 b.1 O.ψ⟫ - ∑ j ∈ S i, ⟪O.e i a.2 a.1 O.ψ, O.P i j (O.e i b.2 b.1 O.ψ)⟫ := fun x => by
      --> i : Fin 17;  x : ι × ι → ℝ
      --> ⊢ 0 ≤ ∑ i_1, ∑ j, x i_1 * (fun a b => ⟪(O.e i a.2 a.1) O.ψ, (O.e i b.2 b.1) O.ψ⟫ - ∑ j ∈ S i, ⟪(O.e i a.2 a.1) O.ψ, (O.P i j) ((O.e i b.2 b.1) O.ψ)⟫) i_1 j * x j
      refine (O.flip (∑ a, x a • O.e i a.2 a.1 O.ψ) i (S i) (by simp [S]) fun j hj k hk n => ?_).trans_eq ?_
      --> j : Fin 17;  hj : j ∈ S i;  k : Fin 17;  hk : k ∈ S i;  n : j ≠ k
      --> ⊢ (O.P j k) (∑ a, x a • (O.e i a.2 a.1) O.ψ) = -∑ a, x a • (O.e i a.2 a.1) O.ψ
      · simp only [S, mem_filter] at hj hk
        --> hj : j ∈ univ.erase i ∧ ¬(↑i < 9 ↔ ↑j < 9);  hk : k ∈ univ.erase i ∧ ¬(↑i < 9 ↔ ↑k < 9)
        simp [O.Pe, Equiv.swap_apply_of_ne_of_ne (ne hj.1) (ne hk.1), O.pa j k n (by omega)]
      --> ⊢ ⟪∑ a, x a • (O.e i a.2 a.1) O.ψ, ∑ a, x a • (O.e i a.2 a.1) O.ψ⟫ - ∑ j ∈ S i, ⟪∑ a, x a • (O.e i a.2 a.1) O.ψ, (O.P i j) (∑ a, x a • (O.e i a.2 a.1) O.ψ)⟫ = …
      simp only [sum_inner]; simp only [map_sum, map_smul, inner_sum, real_inner_smul_left, real_inner_smul_right, mul_sub, sub_mul, sum_sub_distrib]
      --> ⊢ ∑ x_1, ∑ x_2, x x_2 * (x x_1 * ⟪(O.e i x_1.2 x_1.1) O.ψ, (O.e i x_2.2 x_2.1) O.ψ⟫) - ∑ x_1 ∈ S i, ∑ x_2, ∑ x_3, x x_3 * (x x_2 * ⟪(O.e i x_2.2 x_2.1) O.ψ, (O.P i x_1) ((O.e i x_3.2 x_3.1) O.ψ)⟫) = ∑ x_1, ∑ x_2, x x_1 * ⟪(O.e i x_1.2 x_1.1) O.ψ, (O.e i x_2.2 x_2.1) O.ψ⟫ * x x_2 - ∑ x_1, ∑ x_2, (x x_1 * ∑ j ∈ S i, ⟪(O.e i x_1.2 x_1.1) O.ψ, (O.P i j) ((O.e i x_2.2 x_2.1) O.ψ)⟫) * x x_2
      congr 1; scr; rw [← sc3]; sms; /-> ⊢ ∑ i_1, ∑ j, ∑ k ∈ S i, x j * x i_1 * ⟪(O.e i i_1.2 i_1.1) O.ψ, (O.P i k) ((O.e i j.2 j.1) O.ψ)⟫ = ∑ x_1, ∑ x_2, ∑ i_1 ∈ S i, x x_1 * ⟪(O.e i x_1.2 x_1.1) O.ψ, (O.P i i_1) ((O.e i x_2.2 x_2.1) O.ψ)⟫ * x x_2 -/ scr
    refine ((PS.gram fun a : ι × ι => ∑ i, sg i • O.e i a.2 a.1 O.ψ).add (PS.sum univ fun i _ => (h i).add (h i))).cg fun a b => ?_
    --> a b : ι × ι
    --> ⊢ ⟪∑ i, sg i • (O.e i a.2 a.1) O.ψ, ∑ i, sg i • (O.e i b.2 b.1) O.ψ⟫ + ∑ k, (⟪(O.e k a.2 a.1) O.ψ, (O.e k b.2 b.1) O.ψ⟫ - ∑ j ∈ S k, ⟪(O.e k a.2 a.1) O.ψ, (O.P k j) ((O.e k b.2 b.1) O.ψ)⟫ + (⟪(O.e k a.2 a.1) O.ψ, (O.e k b.2 b.1) O.ψ⟫ - ∑ j ∈ S k, ⟪(O.e k a.2 a.1) O.ψ, (O.P k j) ((O.e k b.2 b.1) O.ψ)⟫)) = …
    rw [sum_inner]; unfold γ Γ; rw [mul_sum, mul_sum, mul_sum, ← sum_add_distrib, ← sum_sub_distrib, ← sum_sub_distrib]
    refine sum_congr rfl fun i _ => ?_
    --> i : Fin 17;  x✝ : i ∈ univ  ⊢ (long)
    rw [inner_sum, ← add_sum_erase _ _ (mem_univ i)]
    simp only [real_inner_smul_left, real_inner_smul_right, O.adj, O.mul, O.Pe, Equiv.swap_apply_left, S, sum_filter]
    have : ∀ j ∈ univ.erase i, sg j * (sg i * ⟪O.ψ, O.e i a.1 a.2 (O.e j b.2 b.1 O.ψ)⟫) = 2 * (if ¬(i.val < 9 ↔ j.val < 9) then ⟪O.ψ, O.e i a.1 a.2 (O.e j b.2 b.1 (O.P i j O.ψ))⟫ else 0) - ⟪O.ψ, O.e i a.1 a.2 (O.e j b.2 b.1 O.ψ)⟫ - 2 * ⟪O.ψ, O.e i a.1 b.1 (O.e j b.2 a.2 O.ψ)⟫ := fun j hj => by
      --> j : Fin 17;  hj : j ∈ univ.erase i
      --> ⊢ sg j * (sg i * ⟪O.ψ, (O.e i a.1 a.2) ((O.e j b.2 b.1) O.ψ)⟫) = (2 * if ¬(↑i < 9 ↔ ↑j < 9) then ⟪O.ψ, (O.e i a.1 a.2) ((O.e j b.2 b.1) ((O.P i j) O.ψ))⟫ else 0) - ⟪O.ψ, (O.e i a.1 a.2) ((O.e j b.2 b.1) O.ψ)⟫ - 2 * ⟪O.ψ, (O.e i a.1 b.1) ((O.e j b.2 a.2) O.ψ)⟫
      rw [← O.ex i j (ne hj) a.1 b.2 a.2 b.1]
      --> ⊢ … = … - 2 * ⟪O.ψ, (O.e i a.1 a.2) ((O.e j b.2 b.1) ((O.P i j) O.ψ))⟫
      by_cases c : (i.val < 9 ↔ j.val < 9)
      --> c : ↑i < 9 ↔ ↑j < 9
      · rw [O.pa i j (ne hj) c]; simp only [sg, map_neg, inner_neg_right]; /-> ⊢ (if ↑j < 9 then 1 else -1) * ((if ↑i < 9 then 1 else -1) * …) = (2 * if ¬(↑i < 9 ↔ ↑j < 9) then -… else 0) - ⟪O.ψ, (O.e i a.1 a.2) ((O.e j b.2 b.1) O.ψ)⟫ - 2 * -⟪O.ψ, (O.e i a.1 a.2) ((O.e j b.2 b.1) O.ψ)⟫ -/ split_ifs <;> first | ring1 | omega
      --> c : ¬(↑i < 9 ↔ ↑j < 9)
      · simp only [sg]; /-> ⊢ (if ↑j < 9 then 1 else -1) * ((if ↑i < 9 then 1 else -1) * …) = … -/ split_ifs <;> first | ring1 | omega
    rw [sum_congr rfl this]; simp only [sum_sub_distrib, ← mul_sum, sg]; split_ifs <;> ring
  --> ⊢ PS fun p r => 16 * O.γ p r - ∑ q, O.Γ p q r q
  · refine (PS.sum univ fun i _ => PS.sum (univ.erase i) fun j _ => PS.gram fun p => O.Q j (O.e i o p O.ψ)).cg fun p q => ?_
    --> p q : ι
    --> ⊢ ∑ k, ∑ k_1 ∈ univ.erase k, ⟪(O.Q k_1) ((O.e k o p) O.ψ), (O.Q k_1) ((O.e k o q) O.ψ)⟫ = 16 * O.γ p q - ∑ q_1, O.Γ p q_1 q q_1
    rw [zz]; sc; /-> x✝³ : Fin 17;  x✝² : x✝³ ∈ univ;  x✝¹ : Fin 17;  x✝ : x✝¹ ∈ univ.erase x✝³  ⊢ ⟪(O.Q x✝¹) ((O.e x✝³ o p) O.ψ), (O.Q x✝¹) ((O.e x✝³ o q) O.ψ)⟫ = ⟪O.ψ, (O.e x✝³ p q) ((O.Q x✝¹) O.ψ)⟫ -/ rw [Qa, QQ, O.Qe (ne ‹_›), O.adj, O.mul, k1, one_smul]
  --> ⊢ PS fun p r => 2 * kd p r * (17 - ∑ q, O.γ q q) - (16 * O.γ p r - ∑ q, O.Γ p q r q)
  · have h (i j k : Fin 17) (a : i ≠ j) (b : i ≠ k) (n : j ≠ k) (c : j.val < 9 ↔ k.val < 9) : O.P j k (O.Q i O.ψ) = -O.Q i O.ψ := by
      simp [Qd, O.Pe, Equiv.swap_apply_of_ne_of_ne a b, O.pa j k n c]; /-> ⊢ -O.ψ + ∑ q, (O.e i q q) O.ψ = ∑ q, (O.e i q q) O.ψ - O.ψ -/ abel
    refine (PS.sum univ fun i _ => (O.pauli (O.Q i O.ψ) ((univ.erase i).filter fun j => j.val < 9) fun j hj k hk n => ?_).add (O.pauli (O.Q i O.ψ) ((univ.erase i).filter fun j => ¬ j.val < 9) fun j hj k hk n => ?_)).cg fun p q => ?_
    --> i : Fin 17;  x✝ : i ∈ univ;  j : Fin 17;  hj : j ∈ {j ∈ univ.erase i | ↑j < 9};  k : Fin 17
    --> hk : k ∈ {j ∈ univ.erase i | ↑j < 9};  n : j ≠ k  ⊢ (O.P j k) ((O.Q i) O.ψ) = -(O.Q i) O.ψ
    iterate 2 (rw [mem_filter] at hj hk; exact h i j k (ne hj.1) (ne hk.1) n (by omega))
    --> p q : ι
    --> ⊢ ∑ k, (kd p q * ⟪(O.Q k) O.ψ, (O.Q k) O.ψ⟫ - ∑ j ∈ univ.erase k with ↑j < 9, ⟪(O.Q k) O.ψ, (O.e j p q) ((O.Q k) O.ψ)⟫ + (kd p q * ⟪(O.Q k) O.ψ, (O.Q k) O.ψ⟫ - ∑ j ∈ univ.erase k with ¬↑j < 9, ⟪(O.Q k) O.ψ, (O.e j p q) ((O.Q k) O.ψ)⟫)) = 2 * kd p q * (17 - ∑ q, O.γ q q) - (16 * O.γ p q - ∑ q_1, O.Γ p q_1 q q_1)
    rw [zz, nq, off_sym, mul_sum, ← sum_sub_distrib]; sc
    --> x✝¹ : Fin 17;  x✝ : x✝¹ ∈ univ
    --> ⊢ kd p q * ⟪(O.Q x✝¹) O.ψ, (O.Q x✝¹) O.ψ⟫ - ∑ j ∈ univ.erase x✝¹ with ↑j < 9, ⟪(O.Q x✝¹) O.ψ, (O.e j p q) ((O.Q x✝¹) O.ψ)⟫ + (kd p q * ⟪(O.Q x✝¹) O.ψ, (O.Q x✝¹) O.ψ⟫ - ∑ j ∈ univ.erase x✝¹ with ¬↑j < 9, ⟪(O.Q x✝¹) O.ψ, (O.e j p q) ((O.Q x✝¹) O.ψ)⟫) = 2 * kd p q * ⟪O.ψ, (O.Q x✝¹) O.ψ⟫ - ∑ j ∈ univ.erase x✝¹, ⟪O.ψ, (O.e j p q) ((O.Q x✝¹) O.ψ)⟫
    rw [sub_add_sub_comm, sum_filter_add_sum_filter_not, Qa, QQ]; congr 1; /-> ⊢ kd p q * ⟪O.ψ, (O.Q x✝¹) O.ψ⟫ + kd p q * ⟪O.ψ, (O.Q x✝¹) O.ψ⟫ = 2 * kd p q * ⟪O.ψ, (O.Q x✝¹) O.ψ⟫ -/ ring
    --> ⊢ ∑ x ∈ univ.erase x✝¹, ⟪(O.Q x✝¹) O.ψ, (O.e x p q) ((O.Q x✝¹) O.ψ)⟫ = …
    sc; /-> x✝² : x✝³ ∈ univ;  x✝ : x✝¹ ∈ univ.erase x✝³  ⊢ ⟪(O.Q x✝³) O.ψ, (O.e x✝¹ p q) ((O.Q x✝³) O.ψ)⟫ = ⟪O.ψ, (O.e x✝¹ p q) ((O.Q x✝³) O.ψ)⟫ -/ rw [Qa, O.Qe (ne ‹_›).symm, QQ]
  --> ⊢ 0 ≤ 272 - 32 * ∑ q, O.γ q q + ∑ p, ∑ q, O.Γ p q p q
  · have : 0 ≤ ∑ i, ∑ j ∈ univ.erase i, (⟪O.ψ, O.Q j O.ψ⟫ - ∑ p, ⟪O.ψ, O.e i p p (O.Q j O.ψ)⟫) := sum_nonneg fun i _ => sum_nonneg fun j hj => by
      --> i : Fin 17;  x✝ : i ∈ univ;  j : Fin 17;  hj : j ∈ univ.erase i
      --> ⊢ 0 ≤ ⟪O.ψ, (O.Q j) O.ψ⟫ - ∑ p, ⟪O.ψ, (O.e i p p) ((O.Q j) O.ψ)⟫
      refine (real_inner_self_nonneg (x := O.Q i (O.Q j O.ψ))).trans_eq ?_
      --> ⊢ ⟪(O.Q i) ((O.Q j) O.ψ), (O.Q i) ((O.Q j) O.ψ)⟫ = ⟪O.ψ, (O.Q j) O.ψ⟫ - ∑ p, ⟪O.ψ, (O.e i p p) ((O.Q j) O.ψ)⟫
      rw [Qa, QQ, Qa, O.Qd i]; /-> ⊢ ⟪O.ψ, (O.Q j) ((O.Q j) O.ψ - ∑ q, (O.e i q q) ((O.Q j) O.ψ))⟫ = … -/ simp only [map_sub, map_sum, O.Qe (ne hj), QQ, inner_sub_right, inner_sum]
    simp only [sum_sub_distrib] at this
    --> this : 0 ≤ ∑ x, ∑ x ∈ univ.erase x, ⟪O.ψ, (O.Q x) O.ψ⟫ - ∑ x, ∑ x_1 ∈ univ.erase x, ∑ p, ⟪O.ψ, (O.e x p p) ((O.Q x_1) O.ψ)⟫
    rw [sum_congr rfl fun i _ => sum_comm (s := univ.erase i), sum_comm (t := (univ : Finset ι))] at this
    --> this : 0 ≤ … - ∑ y, ∑ x, ∑ x_1 ∈ univ.erase x, ⟪O.ψ, (O.e x y y) ((O.Q x_1) O.ψ)⟫
    simp only [← zz] at this
    --> this : 0 ≤ ∑ x, ∑ x ∈ univ.erase x, ⟪O.ψ, (O.Q x) O.ψ⟫ - ∑ x, (16 * O.γ x x - ∑ q, O.Γ x q x q)
    simp [← nq, ← mul_sum] at this; /-> this : 16 * ∑ q, O.γ q q ≤ 17 * 17 - 17 * ∑ q, O.γ q q - (17 - ∑ q, O.γ q q) + ∑ x, ∑ q, O.Γ x q x q -/ linarith
end Ops
end
end

noncomputable section -- Many
open Function RealInnerProductSpace
def eo (i : Fin 17) (f g : Space → ℝ) (u : Cf → ℝ) (x : Cf) := f (x i) * ∫ y, g y * u (update x i y)
lemma Dc.eo {f g u} (hf : Dc f) (hg : Dc g) (h : Dc u) (i) : Dc (eo i f g u) := by
  have := hf.1; have := hg.1; have := h.1
  --> this✝¹ : Measurable f;  this✝ : Measurable g;  this : Measurable u
  refine ⟨Measurable.mul (by fun_prop) (StronglyMeasurable.integral_prod_right' (f := fun z : Cf × Space => g z.2 * u (update z.1 i z.2)) (Measurable.stronglyMeasurable (by fun_prop))).measurable,fun k => ?_⟩
  --> k : ℕ  ⊢ ∃ C, ∀ (x : Cf), |_root_.eo i f g u x| * (1 + ‖x‖) ^ k ≤ C
  obtain ⟨C,b⟩ := hf.pair h k
  --> C : ℝ;  b : ∀ (x : Space) (y : Cf) (r : ℝ), 0 ≤ r → r ≤ ‖x‖ + ‖y‖ → |f x * u y| * (1 + r) ^ k ≤ C
  refine ⟨∫ y, ‖g y‖ * C,fun x => ?_⟩
  --> x : Cf  ⊢ |_root_.eo i f g u x| * (1 + ‖x‖) ^ k ≤ ∫ (y : Space), ‖g y‖ * C
  have p : |(1+‖x‖)^k| = (1+‖x‖)^k := abs_of_nonneg (by positivity)
  rw [← p, ← abs_mul, _root_.eo, ← integral_const_mul, ← integral_mul_const, ← Real.norm_eq_abs]
  --> ⊢ ‖∫ (a : Space), f (x i) * (g a * u (update x i a)) * (1 + ‖x‖) ^ k‖ ≤ ∫ (y : Space), ‖g y‖ * C
  refine norm_integral_le_of_norm_le (hg.hi.i.norm.mul_const C) (.of_forall fun y => ?_)
  --> y : Space  ⊢ ‖f (x i) * (g y * u (update x i y)) * (1 + ‖x‖) ^ k‖ ≤ ‖g y‖ * C
  grw [← b _ _ _ (norm_nonneg _) (nrm_up x i y)]; simp only [Real.norm_eq_abs, abs_mul, p]; apply le_of_eq; /-> ⊢ |f (x i)| * (|g y| * |u (update x i y)|) * (1 + ‖x‖) ^ k = |g y| * (|f (x i)| * |u (update x i y)| * (1 + ‖x‖) ^ k) -/ ring
lemma eo2 {f g f' g' u} (hg : Dc g) (hg' : Dc g') (h : Dc u) {i j} (n : i ≠ j) (x) :
    eo i f g (eo j f' g' u) x = f (x i) * f' (x j) * ∫ y : Space × Space, g y.1 * g' y.2 * u (update (update x i y.1) j y.2) := by
  rw [← ((hg.pr hg').mul (h.up2 x n)).hi.fub.e]
  --> ⊢ eo i f g (eo j f' g' u) x = f (x i) * f' (x j) * ∫ (x_1 : Space) (y : Space), g (x_1, y).1 * g' (x_1, y).2 * u (update (update x i (x_1, y).1) j (x_1, y).2)
  simp only [eo, update_of_ne n.symm, ← integral_const_mul]; congr! 4; /-> x✝¹ x✝ : Space  ⊢ f (x i) * (g x✝¹ * (f' (x j) * (g' x✝ * u (update (update x i x✝¹) j x✝)))) = f (x i) * f' (x j) * (g x✝¹ * g' x✝ * u (update (update x i x✝¹) j x✝)) -/ ring
lemma eo_adj {f g u v} (hf : Dc f) (hg : Dc g) (hu : Dc u) (hv : Dc v) (i) : ∫ x, eo i f g u x * v x = ∫ x, u x * eo i g f v x := by
  obtain ⟨w,-,k,-⟩ := ex_g
  --> w : Space → ℝ;  k : HI w 1
  refine (((hf.eo hg hu i).mul hv).hi.sl k i).eq ((hu.mul (hg.eo hf hv i)).hi.sl k i) fun x => ?_
  --> x : Cf
  --> ⊢ (∫ (y : Space), eo i f g u (update x i y) * v (update x i y)) * w (x i) = (∫ (y : Space), u (update x i y) * eo i g f v (update x i y)) * w (x i)
  simp only [eo, update_self, update_idem]; congr 1
  --> ⊢ ∫ (y : Space), (f y * ∫ (y : Space), g y * u (update x i y)) * v (update x i y) = ∫ (y : Space), u (update x i y) * (g y * ∫ (y : Space), f y * v (update x i y))
  simp only [mul_right_comm (f _), ← mul_assoc, integral_mul_const, mul_comm (u _) (g _)]; /-> ⊢ (∫ (a : Space), f a * v (update x i a)) * … = (∫ (a : Space), g a * u (update x i a)) * … -/ ring
def DS : Submodule ℝ (Cf → ℝ) where
  carrier := {u | Dc u}
  add_mem' := Dc.add
  zero_mem' := Dc.zero
  smul_mem' c _ h := Dc.cm h c
def HS := ↥DS
instance : AddCommGroup HS := inferInstanceAs (AddCommGroup DS)
instance : Module ℝ HS := inferInstanceAs (Module ℝ DS)
def HS.f (u : HS) : Cf → ℝ := u.1
lemma HS.d (u : HS) : Dc u.f := u.2
lemma HS.ext {u v : HS} (h : ∀ x, u.f x = v.f x) : u = v := Subtype.ext (funext h)
@[reducible] def hsc : PreInnerProductSpace.Core ℝ HS where
  inner u v := ∫ x, u.f x * v.f x
  conj_inner_symm u v := by simp [mul_comm]
  re_inner_nonneg u := by simpa using integral_nonneg fun x => mul_self_nonneg (u.f x)
  add_left u v w := (((u.d.mul w.d).hi.add (v.d.mul w.d).hi).cg (fun x => (add_mul ..).symm) rfl).e
  smul_left u v c := (((u.d.mul v.d).hi.cm c).cg (fun x => (mul_assoc ..).symm) rfl).e
instance : SeminormedAddCommGroup HS := @InnerProductSpace.Core.toSeminormedAddCommGroup ℝ HS _ _ _ hsc
instance : InnerProductSpace ℝ HS := .ofCore hsc
lemma mp_perm (σ : Equiv.Perm (Fin 17)) : MeasurePreserving fun x : Cf => x ∘ σ :=
  (volume_measurePreserving_piCongrLeft (fun _ => Space) σ).symm
lemma Dc.perm {u : Cf → ℝ} (h : Dc u) (σ : Equiv.Perm (Fin 17)) : Dc fun x : Cf => u (x ∘ σ) :=
  h.comp (mp_perm σ).measurable fun x => (pi_norm_le_iff_of_nonneg (norm_nonneg _)).2 fun i => by simpa using norm_le_pi_norm (x ∘ σ) (σ.symm i)
section
variable {ι : Type} [Fintype ι] [DecidableEq ι] {φ : ι → Space → ℝ} (hφ : ∀ p, Dc (φ p)) (hon : ∀ p q, ∫ x, φ p x * φ q x = kd p q)
  {ψ : Cf → ℝ} (hψ : Dc ψ)
def mkOps (pa : Pauli 9 ψ) (no : ∫ x, ψ x^2 = 1) : Ops ι HS where
  e i p q := {
    toFun u := ⟨_,(hφ p).eo (hφ q) u.d i⟩
    map_add' u v := HS.ext fun x => by
      --> ⊢ HS.f ⟨eo i (φ p) (φ q) (u + v).f, ⋯⟩ x = (⟨eo i (φ p) (φ q) u.f, ⋯⟩ + ⟨eo i (φ p) (φ q) v.f, ⋯⟩).f x
      show eo i _ _ (fun x => u.f x + v.f x) x = eo i _ _ u.f x + eo i _ _ v.f x
      --> ⊢ eo i (φ p) (φ q) (fun x => u.f x + v.f x) x = eo i (φ p) (φ q) u.f x + eo i (φ p) (φ q) v.f x
      simp only [eo, mul_add, (((hφ q).mul (u.d.up x i)).hi.add ((hφ q).mul (v.d.up x i)).hi).e]
    map_smul' c u := HS.ext fun x => by
      --> ⊢ HS.f ⟨eo i (φ p) (φ q) (c • u).f, ⋯⟩ x = ((RingHom.id ℝ) c • ⟨eo i (φ p) (φ q) u.f, ⋯⟩).f x
      show eo i _ _ (fun x => c * u.f x) x = c * eo i _ _ u.f x
      --> ⊢ eo i (φ p) (φ q) (fun x => c * u.f x) x = c * eo i (φ p) (φ q) u.f x
      simp only [eo, mul_left_comm _ c, integral_const_mul] }
  P i j := ⟨⟨fun u => ⟨_,u.d.perm (.swap i j)⟩,fun _ _ => rfl⟩,fun _ _ => rfl⟩
  ψ := ⟨ψ,hψ⟩
  adj i p q u v := eo_adj (hφ p) (hφ q) u.d v.d i
  mul i p q r s u := HS.ext fun x => by
    --> ⊢ ({ toFun := fun u => ⟨eo i (φ p) (φ q) u.f, ⋯⟩, map_add' := ⋯, map_smul' := ⋯ } ({ toFun := fun u => ⟨eo i (φ r) (φ s) u.f, ⋯⟩, map_add' := ⋯, map_smul' := ⋯ } u)).f x = (kd q r • { toFun := fun u => ⟨eo i (φ p) (φ s) u.f, ⋯⟩, map_add' := ⋯, map_smul' := ⋯ } u).f x
    show eo i _ _ (eo i _ _ u.f) x = kd q r * eo i _ _ u.f x
    --> ⊢ eo i (φ p) (φ q) (eo i (φ r) (φ s) u.f) x = kd q r * eo i (φ p) (φ s) u.f x
    simp only [eo, update_self, update_idem, ← mul_assoc, integral_mul_const, hon]; /-> ⊢ φ p (x i) * kd q r * ∫ (y : Space), φ s y * u.f (update x i y) = kd q r * φ p (x i) * ∫ (y : Space), φ s y * u.f (update x i y) -/ ring
  com i j n p q r s u := HS.ext fun x => by
    --> ⊢ ({ toFun := fun u => ⟨eo i (φ p) (φ q) u.f, ⋯⟩, map_add' := ⋯, map_smul' := ⋯ } ({ toFun := fun u => ⟨eo j (φ r) (φ s) u.f, ⋯⟩, map_add' := ⋯, map_smul' := ⋯ } u)).f x = ({ toFun := fun u => ⟨eo j (φ r) (φ s) u.f, ⋯⟩, map_add' := ⋯, map_smul' := ⋯ } ({ toFun := fun u => ⟨eo i (φ p) (φ q) u.f, ⋯⟩, map_add' := ⋯, map_smul' := ⋯ } u)).f x
    show eo i _ _ (eo j _ _ u.f) x = eo j _ _ (eo i _ _ u.f) x
    --> ⊢ eo i (φ p) (φ q) (eo j (φ r) (φ s) u.f) x = eo j (φ r) (φ s) (eo i (φ p) (φ q) u.f) x
    rw [eo2 (hφ _) (hφ _) u.d n, eo2 (hφ _) (hφ _) u.d n.symm]; congr 1; /-> ⊢ φ p (x i) * φ r (x j) = φ r (x j) * φ p (x i) -/ ring
    --> ⊢ ∫ (y : Space × Space), φ q y.1 * φ s y.2 * u.f (update (update x i y.1) j y.2) = ∫ (y : Space × Space), φ s y.1 * φ q y.2 * u.f (update (update x j y.1) i y.2)
    refine (integral_prod_swap _).symm.trans ?_
    --> ⊢ ∫ (z : Space × Space), φ q z.swap.1 * φ s z.swap.2 * u.f (update (update x i z.swap.1) j z.swap.2) ∂volume.prod volume = …
    simp only [Prod.swap, update_comm n, mul_comm (φ q _)]; /-> ⊢ ∫ (z : Space × Space), φ s z.1 * φ q z.2 * u.f (update (update x j z.1) i z.2) ∂volume.prod volume = … -/ rfl
  Pa i j u v := by
    --> ⊢ ⟪{ toFun := fun u => ⟨fun x => u.f (x ∘ ⇑(Equiv.swap i j)), ⋯⟩, map_add' := ⋯, map_smul' := ⋯ } u, v⟫ = ⟪u, { toFun := fun u => ⟨fun x => u.f (x ∘ ⇑(Equiv.swap i j)), ⋯⟩, map_add' := ⋯, map_smul' := ⋯ } v⟫
    refine (((u.d.mul (v.d.perm (.swap i j))).hi.mp (mp_perm (.swap i j))).cg (fun x => ?_) rfl).e
    --> x : Cf
    --> ⊢ u.f (x ∘ ⇑(Equiv.swap i j)) * v.f ((x ∘ ⇑(Equiv.swap i j)) ∘ ⇑(Equiv.swap i j)) = (… u).f x * v.f x
    show _ = u.f (x ∘ _) * v.f x
    --> ⊢ … = u.f (x ∘ ⇑(Equiv.swap i j)) * v.f x
    simp [comp_def]
  PP i j u := HS.ext fun x => congrArg u.f (by simp [comp_def])
  P3 i j k u := HS.ext fun x => congrArg u.f (funext fun l => congrArg x (by simp only [Equiv.swap_apply_def]; grind))
  Pe i j k p q u := HS.ext fun x => by
    --> ⊢ ({ toFun := fun u => ⟨fun x => u.f (x ∘ ⇑(Equiv.swap i j)), ⋯⟩, map_add' := ⋯, map_smul' := ⋯ } ({ toFun := fun u => ⟨eo k (φ p) (φ q) u.f, ⋯⟩, map_add' := ⋯, map_smul' := ⋯ } u)).f x = ({ toFun := fun u => ⟨eo ((Equiv.swap i j) k) (φ p) (φ q) u.f, ⋯⟩, map_add' := ⋯, map_smul' := ⋯ } ({ toFun := fun u => ⟨fun x => u.f (x ∘ ⇑(Equiv.swap i j)), ⋯⟩, map_add' := ⋯, map_smul' := ⋯ } u)).f x
    show eo k _ _ u.f (x ∘ _) = eo _ _ _ (fun x => u.f (x ∘ _)) x
    --> ⊢ eo k (φ p) (φ q) u.f (x ∘ ⇑(Equiv.swap i j)) = eo ((Equiv.swap i j) k) (φ p) (φ q) (fun x => u.f (x ∘ ⇑(Equiv.swap i j))) x
    simp [eo, update_comp_equiv]
  ex i j n p q r s u := HS.ext fun x => by
    show eo i _ _ (eo j _ _ fun x => u.f (x ∘ _)) x = eo i _ _ (eo j _ _ u.f) x
    --> ⊢ eo i (φ p) (φ r) (eo j (φ q) (φ s) fun x => u.f (x ∘ ⇑(Equiv.swap i j))) x = eo i (φ p) (φ s) (eo j (φ q) (φ r) u.f) x
    rw [eo2 (hφ _) (hφ _) u.d n, eo2 (hφ _) (hφ _) (u.d.perm _) n]; congr 1
    --> ⊢ ∫ (y : Space × Space), φ r y.1 * φ s y.2 * u.f (update (update x i y.1) j y.2 ∘ ⇑(Equiv.swap i j)) = ∫ (y : Space × Space), φ s y.1 * φ r y.2 * u.f (update (update x i y.1) j y.2)
    refine (integral_prod_swap _).symm.trans (integral_congr_ae (.of_forall fun y => ?_))
    --> y : Space × Space
    --> ⊢ (fun z => φ r z.swap.1 * φ s z.swap.2 * u.f (update (update x i z.swap.1) j z.swap.2 ∘ ⇑(Equiv.swap i j))) y = (fun y => …) y
    dsimp; rw [mul_comm (φ r _)]; congr 2; funext l; simp only [comp, update_apply, Equiv.swap_apply_def]; /-> l : Fin 17  ⊢ (if (if l = i then j else if l = j then i else l) = j then y.1 else if (if l = i then j else if l = j then i else l) = i then y.2 else x (if l = i then j else if l = j then i else l)) = if l = j then y.2 else if l = i then y.1 else x l -/ grind
  pa i j n h := HS.ext (pa i j n h)
  no := by rw [← no]; simp only [sq]; /-> ⊢ ⟪⟨ψ, hψ⟩, ⟨ψ, hψ⟩⟫ = ∫ (x : Cf), ψ x * ψ x -/ rfl
def pd (d : Fin 3) (u : Space → ℝ) (x : Space) := fderiv ℝ u x (EuclideanSpace.single d 1)
def PD (i : Fin 17) (d : Fin 3) (u : Cf → ℝ) (x : Cf) := fderiv ℝ u x (Pi.single i (EuclideanSpace.single d 1))
lemma pd_up {u : Cf → ℝ} (h : Differentiable ℝ u) (i d x y) : pd d (fun y => u (update x i y)) y = PD i d u (update x i y) := by
  unfold pd PD
  --> ⊢ (fderiv ℝ (fun y => u (update x i y)) y) (EuclideanSpace.single d 1) = (fderiv ℝ u (update x i y)) (Pi.single i (EuclideanSpace.single d 1))
  erw [((h _).hasFDerivAt.comp y (hasFDerivAt_update x (i := i) y)).fderiv]
  --> ⊢ (fderiv ℝ u (update x i y) ∘SL ContinuousLinearMap.pi (Pi.single i (ContinuousLinearMap.id ℝ Space))) (EuclideanSpace.single d 1) = …
  simp only [ContinuousLinearMap.comp_apply]; congr 1; funext j; /-> j : Fin 17  ⊢ (ContinuousLinearMap.pi …) (EuclideanSpace.single d 1) j = Pi.single i (EuclideanSpace.single d 1) j -/ by_cases e : j = i <;> simp [e]
def OneB (φ : ι → Space → ℝ) (κ : ℝ) (v : Space → ℝ) (h : ι → ι → ℝ) := ∀ u : Space → ℝ, Differentiable ℝ u → Dc u → (∀ d, Dc (pd d u)) →
  ∑ p, ∑ q, h p q * ((∫ x, φ p x * u x) * ∫ x, φ q x * u x) ≤ ∫ x, (κ * ∑ d, pd d u x^2 + v x * u x^2)
def TwoB (φ : ι → Space → ℝ) (w : Space → ℝ) (X : ι × ι → ι × ι → ℝ) := ∀ u : Space × Space → ℝ, Dc u →
  ∑ a, ∑ b, X a b * ((∫ x : Space × Space, φ a.1 x.1 * φ a.2 x.2 * u x) * ∫ x : Space × Space, φ b.1 x.1 * φ b.2 x.2 * u x) ≤ ∫ x : Space × Space, w (x.1-x.2) * u x^2
include hφ hon hψ in
lemma many (o : ι) (pa : Pauli 9 ψ) (no : ∫ x, ψ x^2 = 1) (df : Differentiable ℝ ψ) (dd : ∀ i d, Dc (PD i d ψ))
    {κ v h w X C} (mv : Md v) (mw : Measurable w) (bw : ∀ x, |w x| ≤ C) (h1 : OneB φ κ v h) (h2 : TwoB φ w X) :
    ∃ γ Γ, RDM γ Γ ∧ ∑ p, ∑ q, h p q * γ p q ≤ ∑ i, ∫ x, (κ * ∑ d, PD i d ψ x^2 + v (x i) * ψ x^2) ∧
      ∑ a, ∑ b, X a b * Γ a.1 a.2 b.1 b.2 ≤ ∑ i, ∑ j ∈ univ.erase i, ∫ x : Cf, w (x i - x j) * ψ x^2 := by
  obtain ⟨g,-,k,g0⟩ := ex_g
  --> g : Space → ℝ;  k : HI g 1;  g0 : ∀ (x : Space), 0 ≤ g x
  refine ⟨_,_,(mkOps hφ hon hψ pa no).rep o,?_,?_⟩
  --> ⊢ ∑ p, ∑ q, h p q * (mkOps hφ hon hψ pa no).γ p q ≤ ∑ i, ∫ (x : Cf), κ * ∑ d, PD i d ψ x ^ 2 + v (x i) * ψ x ^ 2
  · unfold Ops.γ; conv_lhs => simp only [mul_sum]; rw [sc3]
    --> ⊢ ∑ k, ∑ i, ∑ j, h i j * ⟪(mkOps hφ hon hψ pa no).ψ, ((mkOps hφ hon hψ pa no).e k i j) (mkOps hφ hon hψ pa no).ψ⟫ ≤ …
    refine sum_le_sum fun i _ => ?_
    --> i : Fin 17;  x✝ : i ∈ univ
    --> ⊢ ∑ i_1, ∑ j, h i_1 j * ⟪(mkOps hφ hon hψ pa no).ψ, ((mkOps hφ hon hψ pa no).e i i_1 j) (mkOps hφ hon hψ pa no).ψ⟫ ≤ …
    refine (HI.su fun p => HI.su fun q => ((hψ.mul ((hφ p).eo (hφ q) hψ i)).hi.sl k i).cm (h p q)).le ((((Dc.sum _ fun d => (dd i d).sq).cm κ).add ((mv.ap i).dc hψ.sq)).hi.sl k i) fun x => ?_
    --> x : Cf
    --> ⊢ ∑ i_1, ∑ i_2, h i_1 i_2 * ((∫ (y : Space), ψ (update x i y) * eo i (φ i_1) (φ i_2) ψ (update x i y)) * g (x i)) ≤ (∫ (y : Space), κ * ∑ i_1, PD i i_1 ψ (update x i y) ^ 2 + v (update x i y i) * ψ (update x i y) ^ 2) * g (x i)
    have := mul_le_mul_of_nonneg_right (h1 (fun y => ψ (update x i y)) (fun y => (df _).comp y (hasFDerivAt_update x y).differentiableAt) (hψ.up x i) fun d => ((dd i d).up x i).cg fun y => (pd_up df ..).symm) (g0 (x i))
    --> this : (∑ p, ∑ q, h p q * ((∫ (x_1 : Space), φ p x_1 * ψ (update x i x_1)) * ∫ (x_1 : Space), φ q x_1 * ψ (update x i x_1))) * g (x i) ≤ (∫ (x_1 : Space), κ * ∑ d, pd d (fun y => ψ (update x i y)) x_1 ^ 2 + v x_1 * ψ (update x i x_1) ^ 2) * g (x i)
    simpa only [pd_up df, eo, update_self, update_idem, ← mul_assoc, integral_mul_const, sum_mul, mul_comm (ψ _) (φ _ _)] using this
  --> ⊢ ∑ a, ∑ b, X a b * (mkOps hφ hon hψ pa no).Γ a.1 a.2 b.1 b.2 ≤ …
  · unfold Ops.Γ; simp only [mul_sum]; rw [sc3]
    --> ⊢ ∑ k, ∑ i, ∑ j, ∑ i_1 ∈ univ.erase k, X i j * ⟪(mkOps hφ hon hψ pa no).ψ, ((mkOps hφ hon hψ pa no).e k i.1 j.1) (((mkOps hφ hon hψ pa no).e i_1 i.2 j.2) (mkOps hφ hon hψ pa no).ψ)⟫ ≤ …
    refine sum_le_sum fun i _ => ?_
    --> i : Fin 17;  x✝ : i ∈ univ
    --> ⊢ ∑ i_1, ∑ j, ∑ i_2 ∈ univ.erase i, X i_1 j * ⟪(mkOps hφ hon hψ pa no).ψ, ((mkOps hφ hon hψ pa no).e i i_1.1 j.1) (((mkOps hφ hon hψ pa no).e i_2 i_1.2 j.2) (mkOps hφ hon hψ pa no).ψ)⟫ ≤ …
    rw [sc3]; refine sum_le_sum fun j hj => ?_
    --> j : Fin 17;  hj : j ∈ univ.erase i
    --> ⊢ ∑ i_1, ∑ j_1, X i_1 j_1 * ⟪(mkOps hφ hon hψ pa no).ψ, ((mkOps hφ hon hψ pa no).e i i_1.1 j_1.1) (((mkOps hφ hon hψ pa no).e j i_1.2 j_1.2) (mkOps hφ hon hψ pa no).ψ)⟫ ≤ ∫ (x : Cf), w (x i - x j) * ψ x ^ 2
    have n := (ne_of_mem_erase hj).symm
    --> n : i ≠ j
    have d1 (a b : ι × ι) := hψ.mul ((hφ a.1).eo (hφ b.1) ((hφ a.2).eo (hφ b.2) hψ j) i)
    --> d1 : ∀ (a b : ι × ι), Dc fun x => ψ x * eo i (φ a.1) (φ b.1) (eo j (φ a.2) (φ b.2) ψ) x
    have d2 := (Md.bd (by fun_prop) C fun x : Cf => bw (x i - x j)).dc hψ.sq
    --> d2 : Dc fun x => w (x i - x j) * ψ x ^ 2
    refine (HI.su fun a => HI.su fun b => ((d1 a b).hi.sl2 k n).cm (X a b)).le (d2.hi.sl2 k n) fun x => ?_
    --> x : Cf
    --> ⊢ ∑ i_1, ∑ i_2, X i_1 i_2 * ((∫ (y : Space) (z : Space), ψ (update (update x i y) j z) * eo i (φ i_1.1) (φ i_2.1) (eo j (φ i_1.2) (φ i_2.2) ψ) (update (update x i y) j z)) * g (x j) * g (x i)) ≤ (∫ (y : Space) (z : Space), w (update (update x i y) j z i - update (update x i y) j z j) * ψ (update (update x i y) j z) ^ 2) * g (x j) * g (x i)
    have := mul_le_mul_of_nonneg_right (mul_le_mul_of_nonneg_right (h2 _ (hψ.up2 x n)) (g0 (x j))) (g0 (x i))
    --> this : (∑ a, ∑ b, X a b * ((∫ (x_1 : Space × Space), φ a.1 x_1.1 * φ a.2 x_1.2 * ψ (update (update x i x_1.1) j x_1.2)) * ∫ (x_1 : Space × Space), φ b.1 x_1.1 * φ b.2 x_1.2 * ψ (update (update x i x_1.1) j x_1.2))) * g (x j) * g (x i) ≤ (∫ (x_1 : Space × Space), w (x_1.1 - x_1.2) * ψ (update (update x i x_1.1) j x_1.2) ^ 2) * g (x j) * g (x i)
    have e1 := fun a b => ((d1 a b).up2 x n).hi.fub.e
    --> e1 : ∀ (a b : ι × ι), ∫ (x_1 : Space) (y : Space), ψ (update (update x i (x_1, y).1) j (x_1, y).2) * eo i (φ a.1) (φ b.1) (eo j (φ a.2) (φ b.2) ψ) (update (update x i (x_1, y).1) j (x_1, y).2) = ∫ (x_1 : Space × Space), ψ (update (update x i x_1.1) j x_1.2) * eo i (φ a.1) (φ b.1) (eo j (φ a.2) (φ b.2) ψ) (update (update x i x_1.1) j x_1.2)
    have e2 := (d2.up2 x n).hi.fub.e
    --> e2 : ∫ (x_1 : Space) (y : Space), w (update (update x i (x_1, y).1) j (x_1, y).2 i - update (update x i (x_1, y).1) j (x_1, y).2 j) * ψ (update (update x i (x_1, y).1) j (x_1, y).2) ^ 2 = ∫ (x_1 : Space × Space), w (update (update x i x_1.1) j x_1.2 i - update (update x i x_1.1) j x_1.2 j) * ψ (update (update x i x_1.1) j x_1.2) ^ 2
    dsimp only at e1 e2; simp only [e1,e2]
    --> e1 : ∀ (a b : ι × ι), ∫ (x_1 : Space) (y : Space), ψ (update (update x i x_1) j y) * eo i (φ a.1) (φ b.1) (eo j (φ a.2) (φ b.2) ψ) (update (update x i x_1) j y) = …
    --> e2 : ∫ (x_1 : Space) (y : Space), w (update (update x i x_1) j y i - update (update x i x_1) j y j) * ψ (update (update x i x_1) j y) ^ 2 = …
    --> ⊢ ∑ x_1, ∑ x_2, X x_1 x_2 * ((∫ (x_3 : Space × Space), ψ (update (update x i x_3.1) j x_3.2) * eo i (φ x_1.1) (φ x_2.1) (eo j (φ x_1.2) (φ x_2.2) ψ) (update (update x i x_3.1) j x_3.2)) * g (x j) * g (x i)) ≤ (∫ (x_1 : Space × Space), w (update (update x i x_1.1) j x_1.2 i - update (update x i x_1.1) j x_1.2 j) * ψ (update (update x i x_1.1) j x_1.2) ^ 2) * g (x j) * g (x i)
    have e (a b c d) : update (update (update (update x i a) j b) i c) j d = update (update x i c) j d := by
      funext l; simp only [update_apply]; /-> l : Fin 17  ⊢ (if l = j then d else if l = i then c else if l = j then b else if l = i then a else x l) = if l = j then d else if l = i then c else x l -/ grind
    simp only [eo2 (hφ _) (hφ _) hψ n, e, update_self, update_of_ne n, ← mul_assoc (ψ _) (_ * _), integral_mul_const]
    --> ⊢ ∑ x_1, ∑ x_2, X x_1 x_2 * (((∫ (a : Space × Space), ψ (update (update x i a.1) j a.2) * (φ x_1.1 a.1 * φ x_1.2 a.2)) * ∫ (y : Space × Space), φ x_2.1 y.1 * φ x_2.2 y.2 * ψ (update (update x i y.1) j y.2)) * g (x j) * g (x i)) ≤ (∫ (x_1 : Space × Space), w (x_1.1 - x_1.2) * …) * g (x j) * g (x i)
    simpa only [mul_comm (ψ _), sum_mul, mul_assoc] using this
end
end

noncomputable section -- Mom
abbrev MI := Fin 3 → ℕ
def mo (α : MI) (x : Space) : ℝ := ∏ d, x d ^ α d
def dg (α : MI) := α 0 + α 1 + α 2
lemma mo_add (α β x) : mo (α+β) x = mo α x * mo β x := by simp [mo, pow_add, prod_mul_distrib]
lemma Md.mo (α) : Md (mo α) := Md.prod _ fun d => (Md.co d).pow _
def g1 (s x : ℝ) := Real.exp (-s*x^2)
lemma gau_eq (s) (x : Space) : gau s x = ∏ d, g1 s (x d) := by simp only [gau, g1, ← Real.exp_sum, ← mul_sum, EuclideanSpace.real_norm_sq_eq]
lemma g1_d (s x) : HasDerivAt (g1 s) (-2*s*x*g1 s x) x := (((hasDerivAt_pow 2 x).const_mul (-s)).exp).congr_deriv (by simp [g1]; ring)
def GM (s : ℝ) (n : ℕ) := ∫ x, x^n * g1 s x
lemma HI.tp {f : Fin 3 → ℝ → ℝ} {a : Fin 3 → ℝ} (h : ∀ d, HI (f d) (a d)) : HI (fun x : Space => ∏ d, f d (x d)) (∏ d, a d) :=
  (HI.pi h).mp (PiLp.volume_preserving_ofLp _)
def TK (s R : ℝ) (n : ℕ) := ∫ x in Set.Ioi R, x^n * g1 s x
section
variable {s : ℝ} (hs : 0 < s)
lemma GM_odd {n} (h : n % 2 = 1) : GM s n = 0 := by
  have := integral_neg_eq_self (fun x => x^n * g1 s x) volume
  --> this : ∫ (x : ℝ), (-x) ^ n * g1 s (-x) = ∫ (x : ℝ), x ^ n * g1 s x
  simp only [(Nat.odd_iff.2 h).neg_pow, g1, neg_sq, neg_mul, integral_neg] at this
  --> this : -∫ (a : ℝ), a ^ n * Real.exp (-(s * a ^ 2)) = ∫ (x : ℝ), x ^ n * Real.exp (-(s * x ^ 2))
  simp only [GM, g1, neg_mul]; /-> ⊢ ∫ (x : ℝ), x ^ n * Real.exp (-(s * x ^ 2)) = 0 -/ linarith
lemma GM_0 : GM s 0 = √(Real.pi/s) := by simpa [GM,g1] using integral_gaussian s
lemma GM_ev (n) : GM s (2*n) = 2 * TK s 0 (2*n) := by
  rw [TK, ← integral_comp_abs]; /-> ⊢ GM s (2 * n) = ∫ (x : ℝ), |x| ^ (2 * n) * g1 s |x| -/ simp [GM, g1, pow_mul]
lemma pg_d (n : ℕ) (x) : HasDerivAt (fun x => x^n * g1 s x) (n * (x^(n-1) * g1 s x) - 2*s*(x^(n+1) * g1 s x)) x :=
  ((hasDerivAt_pow n x).mul (g1_d s x)).congr_deriv (by ring)
include hs
lemma GM_hi (n) : HI (fun x => x^n * g1 s x) (GM s n) := ⟨by simpa [g1] using integrable_rpow_mul_exp_neg_mul_sq hs (s := n) (by linarith [n.cast_nonneg (α := ℝ)]),rfl⟩
lemma GM_rec (n) : 2*s*GM s (n+1) = n * GM s (n-1) := by
  have h := ((GM_hi hs (n-1)).cm n).sub ((GM_hi hs (n+1)).cm (2*s))
  --> h : HI (fun x => ↑n * (x ^ (n - 1) * g1 s x) - 2 * s * (x ^ (n + 1) * g1 s x)) (↑n * GM s (n - 1) - 2 * s * GM s (n + 1))
  linarith [h.e, integral_eq_zero_of_hasDerivAt_of_integrable (pg_d n) h.i (GM_hi hs n).i]
lemma TK_rec (R n) : 2*s*TK s R (n+1) = n * TK s R (n-1) + R^n * g1 s R := by
  have a := ((GM_hi hs (n-1)).cm n).i.integrableOn (s := Set.Ioi R)
  --> a : IntegrableOn (fun x => ↑n * (x ^ (n - 1) * g1 s x)) (Set.Ioi R) volume
  have b := ((GM_hi hs (n+1)).cm (2*s)).i.integrableOn (s := Set.Ioi R)
  --> b : IntegrableOn (fun x => 2 * s * (x ^ (n + 1) * g1 s x)) (Set.Ioi R) volume
  have := integral_Ioi_of_hasDerivAt_of_tendsto' (fun x _ => pg_d n x) (a.sub b) (tendsto_zero_of_hasDerivAt_of_integrableOn_Ioi (fun x _ => pg_d n x) (a.sub b) (GM_hi hs n).i.integrableOn)
  --> this : ∫ (x : ℝ) in Set.Ioi R, ↑n * (x ^ (n - 1) * g1 s x) - 2 * s * (x ^ (n + 1) * g1 s x) = 0 - R ^ n * g1 s R
  rw [integral_sub a b, integral_const_mul, integral_const_mul] at this
  --> this : (↑n * ∫ (a : ℝ) in Set.Ioi R, a ^ (n - 1) * g1 s a) - 2 * s * ∫ (a : ℝ) in Set.Ioi R, a ^ (n + 1) * g1 s a = 0 - R ^ n * g1 s R
  unfold TK; /-> ⊢ 2 * s * ∫ (x : ℝ) in Set.Ioi R, x ^ (n + 1) * g1 s x = (↑n * ∫ (x : ℝ) in Set.Ioi R, x ^ (n - 1) * g1 s x) + R ^ n * g1 s R -/ linarith
lemma GM_pos (n) : 0 < GM s (2*n) := by
  induction n with
  --> ⊢ 0 < GM s (2 * 0)
  | zero => rw [GM_0]; /-> ⊢ 0 < √(Real.pi / s) -/ positivity
  | succ n i =>
    --> i : 0 < GM s (2 * n)  ⊢ 0 < GM s (2 * (n + 1))
    have : 2*s*GM s (2*(n+1)) = (2*n+1:ℕ) * GM s (2*n) := GM_rec hs (2*n+1)
    exact pos_of_mul_pos_right (a := 2*s) (by rw [this]; positivity) (by positivity)
lemma mo_hi (α) : HI (fun x => mo α x * gau s x) (∏ d, GM s (α d)) :=
  (HI.tp fun d => GM_hi hs (α d)).cg (fun x => by rw [prod_mul_distrib, gau_eq, mo]) rfl
end
lemma polar (α) : ∃ C : ℝ, ∀ f : ℝ → ℝ, ∫ x : Space, mo α x * f ‖x‖ = C * ∫ r in Set.Ioi 0, r^(dg α+2) * f r := by
  refine ⟨∫ x, mo α x.1 ∂(volume : Measure Space).toSphere,fun f => ?_⟩
  --> f : ℝ → ℝ
  --> ⊢ ∫ (x : Space), mo α x * f ‖x‖ = (∫ (x : ↑(Metric.sphere 0 1)), mo α ↑x ∂volume.toSphere) * …
  have := (volume : Measure Space).measurePreserving_homeomorphUnitSphereProd.integral_comp (Homeomorph.measurableEmbedding _) (fun z => mo α z.1.1 * (z.2.1^dg α * f z.2.1))
  --> this : ∫ (x : ↑{0}ᶜ), mo α ↑((homeomorphUnitSphereProd Space) x).1 * (↑((homeomorphUnitSphereProd Space) x).2 ^ dg α * f ↑((homeomorphUnitSphereProd Space) x).2) ∂Measure.comap Subtype.val volume = ∫ (y : ↑(Metric.sphere 0 1) × ↑(Set.Ioi 0)), mo α ↑y.1 * (↑y.2 ^ dg α * f ↑y.2) ∂volume.toSphere.prod (Measure.volumeIoiPow (Module.finrank ℝ Space - 1))
  rw [integral_prod_mul (fun z : Metric.sphere (0:Space) 1 => mo α z.1) (fun z : Set.Ioi (0:ℝ) => z.1^dg α * f z.1)] at this
  --> this : … = (∫ (x : ↑(Metric.sphere 0 1)), mo α ↑x ∂volume.toSphere) * ∫ (y : ↑(Set.Ioi 0)), ↑y ^ dg α * f ↑y ∂Measure.volumeIoiPow (Module.finrank ℝ Space - 1)
  refine Eq.trans ?_ (this.trans ?_)
  --> ⊢ ∫ (x : Space), mo α x * f ‖x‖ = ∫ (x : ↑{0}ᶜ), mo α ↑((homeomorphUnitSphereProd Space) x).1 * (↑((homeomorphUnitSphereProd Space) x).2 ^ dg α * f ↑((homeomorphUnitSphereProd Space) x).2) ∂Measure.comap Subtype.val volume
  · conv_lhs => rw [← restrict_compl_singleton (μ := volume) (0:Space), ← integral_subtype_comap (measurableSet_singleton _).compl]
    --> ⊢ ∫ (x : ↑{0}ᶜ), mo α ↑x * f ‖↑x‖ ∂Measure.comap Subtype.val volume = …
    congr 1; funext x
    --> x : ↑{0}ᶜ  ⊢ mo α ↑x * f ‖↑x‖ = …
    have : ‖x.1‖ ≠ 0 := norm_ne_zero_iff.2 x.2
    simp [mo, Fin.prod_univ_three, dg, mul_pow, pow_add]; /-> ⊢ (↑x).ofLp 0 ^ α 0 * (↑x).ofLp 1 ^ α 1 * (↑x).ofLp 2 ^ α 2 * f ‖↑x‖ = (‖↑x‖ ^ α 0)⁻¹ * (↑x).ofLp 0 ^ α 0 * ((‖↑x‖ ^ α 1)⁻¹ * (↑x).ofLp 1 ^ α 1) * ((‖↑x‖ ^ α 2)⁻¹ * (↑x).ofLp 2 ^ α 2) * (‖↑x‖ ^ α 0 * ‖↑x‖ ^ α 1 * ‖↑x‖ ^ α 2 * f ‖↑x‖) -/ field_simp
  --> ⊢ … * ∫ (y : ↑(Set.Ioi 0)), ↑y ^ dg α * f ↑y ∂Measure.volumeIoiPow (Module.finrank ℝ Space - 1) = (∫ (x : ↑(Metric.sphere 0 1)), mo α ↑x ∂volume.toSphere) * …
  · congr 1
    --> ⊢ ∫ (y : ↑(Set.Ioi 0)), ↑y ^ dg α * f ↑y ∂Measure.volumeIoiPow (Module.finrank ℝ Space - 1) = ∫ (r : ℝ) in Set.Ioi 0, r ^ (dg α + 2) * f r
    simp only [Measure.volumeIoiPow, ENNReal.ofReal]
    --> ⊢ (∫ (y : ↑(Set.Ioi 0)), ↑y ^ dg α * f ↑y ∂(Measure.comap Subtype.val volume).withDensity fun r => ↑(↑r ^ (Module.finrank ℝ Space - 1)).toNNReal) = …
    rw [integral_withDensity_eq_integral_smul (by fun_prop), ← integral_subtype_comap measurableSet_Ioi]
    --> ⊢ ∫ (x : ↑(Set.Ioi 0)), (↑x ^ (Module.finrank ℝ Space - 1)).toNNReal • (↑x ^ dg α * f ↑x) ∂Measure.comap Subtype.val volume = ∫ (x : ↑(Set.Ioi 0)), ↑x ^ (dg α + 2) * f ↑x ∂Measure.comap Subtype.val volume
    congr 1; funext x; rw [NNReal.smul_def, Real.coe_toNNReal _ (pow_nonneg x.2.out.le _)]; simp; /-> x : ↑(Set.Ioi 0)  ⊢ ↑x ^ 2 * (↑x ^ dg α * f ↑x) = ↑x ^ (dg α + 2) * f ↑x -/ ring
def RM (s : ℝ) (k : ℝ → ℝ) (F : ℕ → ℝ) := ∀ α, HI (fun x : Space => k ‖x‖ * (mo α x * gau s x)) ((∏ d, GM s (α d)) * F (dg α/2))
def Boys (n : ℕ) (x : ℝ) := … (left out)
section
variable {s : ℝ} (hs : 0 < s) {k l : ℝ → ℝ} {F G : ℕ → ℝ}
lemma RM.add (h : RM s k F) (g : RM s l G) : RM s (fun r => k r + l r) (fun n => F n + G n) := fun α => ((h α).add (g α)).cg (fun _ => by ring) (by ring)
lemma RM.cm (h : RM s k F) (c : ℝ) : RM s (fun r => c * k r) (fun n => c * F n) := fun α => ((h α).cm c).cg (fun _ => by ring) (by ring)
lemma RM.cg (h : RM s k F) (a : ∀ r, 0 ≤ r → k r = l r) (b : ∀ n, F n = G n) : RM s l G := fun α => (h α).cg (fun _ => by rw [a _ (norm_nonneg _)]) (by rw [b])
include hs
lemma RM.one : RM s (fun _ => 1) (fun _ => 1) := fun α => by simpa using mo_hi hs α
lemma RM.mk (i : ∀ u : Space → ℝ, Dc u → Integrable fun x => k ‖x‖ * u x) (h : ∀ n, ∫ r in Set.Ioi 0, r^(2*n+2) * (g1 s r * k r) = F n) :
    RM s k fun n => 2 * F n / GM s (2*n+2) := fun α => by
  --> ⊢ HI (fun x => k ‖x‖ * (mo α x * gau s x)) ((∏ d, GM s (α d)) * (fun n => 2 * F n / GM s (2 * n + 2)) (dg α / 2))
  refine ⟨i _ ((Md.mo α).dc (.gau hs)),?_⟩
  --> ⊢ ∫ (x : Space), k ‖x‖ * (mo α x * gau s x) = (∏ d, GM s (α d)) * …
  by_cases e : dg α % 2 = 0
  --> e : dg α % 2 = 0
  · obtain ⟨C,p⟩ := polar α
    --> C : ℝ
    --> p : ∀ (f : ℝ → ℝ), ∫ (x : Space), mo α x * f ‖x‖ = C * ∫ (r : ℝ) in Set.Ioi 0, r ^ (dg α + 2) * f r
    obtain ⟨n,e⟩ : ∃ n, dg α = 2*n := ⟨dg α/2,by omega⟩
    have a := p fun r => g1 s r * k r
    --> a : ∫ (x : Space), mo α x * (g1 s ‖x‖ * k ‖x‖) = C * ∫ (r : ℝ) in Set.Ioi 0, r ^ (dg α + 2) * (g1 s r * k r)
    have b : _ = C * TK s 0 (dg α+2) := (mo_hi hs α).e.symm.trans (p (g1 s))
    --> b : ∏ d, GM s (α d) = C * TK s 0 (dg α + 2)
    have c : GM s (2*n+2) = 2 * TK s 0 (2*n+2) := GM_ev (n+1)
    have d : 0 < GM s (2*n+2) := GM_pos hs (n+1)
    rw [e,h] at a
    --> a : ∫ (x : Space), mo α x * (g1 s ‖x‖ * k ‖x‖) = C * F n
    rw [b,e,Nat.mul_div_cancel_left _ two_pos]
    --> ⊢ ∫ (x : Space), k ‖x‖ * (mo α x * gau s x) = C * TK s 0 (2 * n + 2) * (fun n => 2 * F n / GM s (2 * n + 2)) n
    refine Eq.trans (by congr 1; funext x; unfold gau g1; ring) (a.trans ?_)
    --> ⊢ C * F n = C * TK s 0 (2 * n + 2) * (fun n => 2 * F n / GM s (2 * n + 2)) n
    field_simp; rw [c]; /-> ⊢ C * F n * (2 * TK s 0 (2 * n + 2)) = C * F n * TK s 0 (2 * n + 2) * 2 -/ ring
  --> e : ¬dg α % 2 = 0
  · have o : Odd (dg α) := Nat.odd_iff.2 (by omega)
    have m (x : Space) : mo α (-x) = -mo α x := by
      rw [← neg_one_mul (mo α x), ← o.neg_one_pow]; simp [mo, dg, Fin.prod_univ_three]; /-> ⊢ (-x.ofLp 0) ^ α 0 * (-x.ofLp 1) ^ α 1 * (-x.ofLp 2) ^ α 2 = (-1) ^ (α 0 + α 1 + α 2) * (x.ofLp 0 ^ α 0 * x.ofLp 1 ^ α 1 * x.ofLp 2 ^ α 2) -/ ring
    have := integral_neg_eq_self (fun x : Space => k ‖x‖ * (mo α x * gau s x)) volume
    --> this : ∫ (x : Space), k ‖-x‖ * (mo α (-x) * gau s (-x)) = ∫ (x : Space), k ‖x‖ * (mo α x * gau s x)
    simp only [m, gau, norm_neg, neg_mul, mul_neg, integral_neg] at this ⊢
    --> this : -∫ (a : Space), k ‖a‖ * (mo α a * Real.exp (-(s * ‖a‖ ^ 2))) = ∫ (x : Space), k ‖x‖ * (mo α x * Real.exp (-(s * ‖x‖ ^ 2)))
    --> ⊢ ∫ (x : Space), k ‖x‖ * (mo α x * Real.exp (-(s * ‖x‖ ^ 2))) = (∏ d, GM s (α d)) * (2 * F (dg α / 2) / GM s (2 * (dg α / 2) + 2))
    have z : ∏ d, GM s (α d) = 0 := by
      obtain h|h|h : α 0 % 2 = 1 ∨ α 1 % 2 = 1 ∨ α 2 % 2 = 1 := by unfold dg at e; /-> e : ¬(α 0 + α 1 + α 2) % 2 = 0 -/ omega
      all_goals exact prod_eq_zero (mem_univ _) (GM_odd h)
    rw [z]; /-> ⊢ ∫ (x : Space), k ‖x‖ * (mo α x * Real.exp (-(s * ‖x‖ ^ 2))) = 0 * (2 * F (dg α / 2) / GM s (2 * (dg α / 2) + 2)) -/ linarith
omit hs in lemma ind_md (R : ℝ) : Md fun x : Space => if ‖x‖ < R then (1:ℝ) else 0 :=
  .bd (Measurable.ite (measurableSet_lt (by fun_prop) (by fun_prop)) (by fun_prop) (by fun_prop)) 1 fun x => by split_ifs <;> simp
lemma RM.ind {R} (h : 0 ≤ R) (m : ℕ) : RM s (fun r => (if r < R then 1 else 0) * r^(2*m)) fun n => 2 * (R^(2*(n+m)+3) * Boys (n+m+1) (s*R^2)) / GM s (2*n+2) := by
  refine .mk hs (fun u d => (((ind_md R).mul (Md.norm.pow _)).dc d).hi.i) fun n => ?_
  --> n : ℕ
  --> ⊢ ∫ (r : ℝ) in Set.Ioi 0, r ^ (2 * n + 2) * (g1 s r * ((if r < R then 1 else 0) * r ^ (2 * m))) = R ^ (2 * (n + m) + 3) * Boys (n + m + 1) (s * R ^ 2)
  trans ∫ r in (0:ℝ)..R, r^(2*(n+m+1)) * g1 s r
  --> ⊢ … = ∫ (r : ℝ) in 0..R, r ^ (2 * (n + m + 1)) * g1 s r
  · rw [intervalIntegral.integral_of_le h, integral_Ioc_eq_integral_Ioo, ← Set.Ioi_inter_Iio, ← setIntegral_indicator measurableSet_Iio]
    --> ⊢ … = ∫ (x : ℝ) in Set.Ioi 0, (Set.Iio R).indicator (fun t => t ^ (2 * (n + m + 1)) * g1 s t) x ∂volume
    congr 1; funext r; simp only [Set.indicator, Set.mem_Iio]; /-> r : ℝ  ⊢ … = if r < R then r ^ (2 * (n + m + 1)) * g1 s r else 0 -/ split_ifs <;> ring
  --> ⊢ ∫ (r : ℝ) in 0..R, r ^ (2 * (n + m + 1)) * g1 s r = R ^ (2 * (n + m) + 3) * Boys (n + m + 1) (s * R ^ 2)
  have := intervalIntegral.mul_integral_comp_mul_left (a := 0) (b := 1) (c := R) (f := fun r => r^(2*(n+m+1)) * g1 s r)
  --> this : R * ∫ (x : ℝ) in 0..1, (R * x) ^ (2 * (n + m + 1)) * g1 s (R * x) = ∫ (x : ℝ) in R * 0..R * 1, x ^ (2 * (n + m + 1)) * g1 s x
  rw [mul_zero, mul_one] at this; rw [← this, Boys]; simp only [← intervalIntegral.integral_const_mul, g1]; congr 1; funext r; /-> this : … = ∫ (x : ℝ) in 0..R, x ^ (2 * (n + m + 1)) * g1 s x;  r : ℝ  ⊢ R * ((R * r) ^ (2 * (n + m + 1)) * Real.exp (-s * (R * r) ^ 2)) = R ^ (2 * (n + m) + 3) * (r ^ (2 * (n + m + 1)) * Real.exp (-(s * R ^ 2) * r ^ 2)) -/ ring_nf
lemma RM.cou {R} (h : 0 ≤ R) : RM s (fun r => if r < R then 0 else 1/r) fun n => 2 * TK s R (2*n+1) / GM s (2*n+2) := by
  refine .mk hs (fun u d => (d.sub ((ind_md R).dc d)).cou1.congr (.of_forall fun x => by dsimp only; split_ifs <;> ring)) fun n => ?_
  --> n : ℕ
  --> ⊢ ∫ (r : ℝ) in Set.Ioi 0, r ^ (2 * n + 2) * (g1 s r * if r < R then 0 else 1 / r) = TK s R (2 * n + 1)
  rw [TK, ← integral_Ici_eq_integral_Ioi, ← integral_Ici_eq_integral_Ioi, ← integral_indicator measurableSet_Ici, ← integral_indicator measurableSet_Ici]
  --> ⊢ ∫ (x : ℝ), (Set.Ici 0).indicator (fun t => t ^ (2 * n + 2) * (g1 s t * if t < R then 0 else 1 / t)) x = ∫ (x : ℝ), (Set.Ici R).indicator (fun t => t ^ (2 * n + 1) * g1 s t) x
  congr 1; funext r; simp only [Set.indicator, Set.mem_Ici]
  --> r : ℝ
  --> ⊢ (if 0 ≤ r then r ^ (2 * n + 2) * (g1 s r * if r < R then 0 else 1 / r) else 0) = if R ≤ r then r ^ (2 * n + 1) * g1 s r else 0
  split_ifs <;> first | ring1 | (exfalso; linarith) | skip
  --> h✝² : 0 ≤ r;  h✝¹ : ¬r < R;  h✝ : R ≤ r
  --> ⊢ r ^ (2 * n + 2) * (g1 s r * (1 / r)) = r ^ (2 * n + 1) * g1 s r
  by_cases r = 0; simp [*]; field_simp; /-> h✝ : ¬r = 0  ⊢ r ^ (2 * n + 2) * g1 s r = g1 s r * r * r ^ (2 * n + 1) -/ ring
def stp (R v : ℕ → ℝ) (J : ℕ) (r : ℝ) := v J + ∑ j ∈ range J, (v j - v (j+1)) * if r < R (j+1) then 1 else 0
lemma RM.stp (R v J) (h : ∀ j < J, 0 ≤ R (j+1)) : RM s (stp R v J) fun n => v J + ∑ j ∈ range J, (v j - v (j+1)) * (2 * (R (j+1)^(2*n+3) * Boys (n+1) (s*R (j+1)^2)) / GM s (2*n+2)) := fun α =>
  (((RM.one hs).cm (v J) α).add (HI.sum (range J) fun j hj => (RM.ind hs (h j (mem_range.1 hj)) 0).cm (v j - v (j+1)) α)).cg
    (fun x => by simp only [_root_.stp, add_mul, sum_mul, mul_zero, pow_zero, mul_one]) (by simp only [← mul_sum, add_zero]; /-> ⊢ (∏ d, GM s (α d)) * (v J * 1) + (∏ d, GM s (α d)) * ∑ i ∈ range J, (v i - v (i + 1)) * (2 * (R (i + 1) ^ (2 * (dg α / 2) + 3) * Boys (dg α / 2 + 1) (s * R (i + 1) ^ 2)) / GM s (2 * (dg α / 2) + 2)) = (∏ d, GM s (α d)) * (v J + ∑ i ∈ range J, (v i - v (i + 1)) * (2 * (R (i + 1) ^ (2 * (dg α / 2) + 3) * Boys (dg α / 2 + 1) (s * R (i + 1) ^ 2)) / GM s (2 * (dg α / 2) + 2))) -/ ring)
end
lemma stp_m (R v J) : Measurable (stp R v J) := measurable_const.add (Finset.measurable_sum _ fun _ _ => measurable_const.mul (Measurable.ite measurableSet_Iio measurable_const measurable_const))
lemma stp_cell (R v : ℕ → ℝ) (J) (h : ∀ j < J, R j ≤ R (j+1)) {r} (h0 : R 0 ≤ r) : ∃ j ≤ J, stp R v J r = v j ∧ R j ≤ r ∧ (j < J → r < R (j+1)) ∧ (j < J → r < R J) := by
  induction J with
  --> h : ∀ j < 0, R j ≤ R (j + 1)
  --> ⊢ ∃ j ≤ 0, stp R v 0 r = v j ∧ R j ≤ r ∧ (j < 0 → r < R (j + 1)) ∧ (j < 0 → r < R 0)
  | zero => exact ⟨0,by simp [stp,h0]⟩
  | succ J i =>
    --> i : (∀ j < J, R j ≤ R (j + 1)) → ∃ j ≤ J, stp R v J r = v j ∧ R j ≤ r ∧ (j < J → r < R (j + 1)) ∧ (j < J → r < R J)
    --> h : ∀ j < J + 1, R j ≤ R (j + 1)
    --> ⊢ ∃ j ≤ J + 1, stp R v (J + 1) r = v j ∧ R j ≤ r ∧ (j < J + 1 → r < R (j + 1)) ∧ (j < J + 1 → r < R (J + 1))
    obtain ⟨j,a,b,c,d,e⟩ := i fun j _ => h j (by omega)
    --> j : ℕ;  a : j ≤ J;  b : stp R v J r = v j;  c : R j ≤ r;  d : j < J → r < R (j + 1)
    --> e : j < J → r < R J
    have := h J (by omega)
    --> this : R J ≤ R (J + 1)
    unfold stp at b ⊢; rw [sum_range_succ]
    --> b : (v J + ∑ j ∈ range J, (v j - v (j + 1)) * if r < R (j + 1) then 1 else 0) = v j
    --> ⊢ ∃ j ≤ J + 1, v (J + 1) + ((∑ x ∈ range J, (v x - v (x + 1)) * if r < R (x + 1) then 1 else 0) + (v J - v (J + 1)) * if r < R (J + 1) then 1 else 0) = v j ∧ …
    split_ifs with q
    --> q : r < R (J + 1)  ⊢ ∃ j ≤ J + 1, v (J + 1) + (… + (v J - v (J + 1)) * 1) = v j ∧ …
    · exact ⟨j,by omega,by linarith,c,by grind,fun _ => q⟩
    --> q : ¬r < R (J + 1)  ⊢ ∃ j ≤ J + 1, v (J + 1) + (… + (v J - v (J + 1)) * 0) = v j ∧ …
    · obtain rfl : j = J := by grind
      --> ⊢ ∃ j_1 ≤ j + 1, v (j + 1) + ((∑ x ∈ range j, …) + (v j - v (j + 1)) * 0) = v j_1 ∧ R j_1 ≤ r ∧ (j_1 < j + 1 → r < R (j_1 + 1)) ∧ (j_1 < j + 1 → r < R (j + 1))
      exact ⟨j+1,le_rfl,by linarith,by linarith,by simp,by simp⟩
def WC (a b i j : ℕ) : ℝ := a.choose i * b.choose j * (1/2)^i * (-1/2)^j
def WW (a b c : ℕ) := ∑ i ∈ range (a+1), ∑ j ∈ range (b+1), if i+j = 2*c then WC a b i j * GM 2 (a-i+(b-j)) * GM (1/2) (i+j) else 0
def JJ (F : ℕ → ℝ) (α β : MI) := ∑ a ∈ range ((α 0+β 0)/2+1), WW (α 0) (β 0) a * ∑ b ∈ range ((α 1+β 1)/2+1), WW (α 1) (β 1) b * ∑ c ∈ range ((α 2+β 2)/2+1), WW (α 2) (β 2) c * F (a+b+c)
lemma WW_odd {a b} (h : (a+b)%2 = 1) (c) : WW a b c = 0 := sum_eq_zero fun i hi => sum_eq_zero fun j hj => by
  --> ⊢ (if i + j = 2 * c then WC a b i j * GM 2 (a - i + (b - j)) * GM (1 / 2) (i + j) else 0) = 0
  rw [mem_range] at hi hj; split_ifs; rw [GM_odd (by omega)]; simp; /-> hi : i < a + 1;  hj : j < b + 1;  h✝ : ¬i + j = 2 * c  ⊢ 0 = 0 -/ rfl
lemma RM.two {k F} (h : RM (1/2) k F) (α β) : HI (fun z : Space × Space => k ‖z.1-z.2‖ * (mo α z.1 * gau 1 z.1 * (mo β z.2 * gau 1 z.2))) (JJ F α β) := by
  let I (a b : ℕ) := range (a+1) ×ˢ range (b+1)
  have e (a b : ℕ) (u v : ℝ) : (u+v/2)^a*(u-v/2)^b = ∑ i ∈ I a b, WC a b i.1 i.2 * u^(a-i.1+(b-i.2)) * v^(i.1+i.2) := by
    rw [show u+v/2 = 1/2*v+u by ring, show u-v/2 = -1/2*v+u by ring, add_pow, add_pow, sum_mul_sum, sum_product]; sc; simp only [WC, mul_pow]; /-> x✝² : x✝³ ∈ range (a + 1);  x✝ : x✝¹ ∈ range (b + 1)  ⊢ (1 / 2) ^ x✝³ * v ^ x✝³ * u ^ (a - x✝³) * ↑(a.choose x✝³) * ((-1 / 2) ^ x✝¹ * v ^ x✝¹ * u ^ (b - x✝¹) * ↑(b.choose x✝¹)) = ↑(a.choose x✝³) * ↑(b.choose x✝¹) * (1 / 2) ^ x✝³ * (-1 / 2) ^ x✝¹ * u ^ (a - x✝³ + (b - x✝¹)) * v ^ (x✝³ + x✝¹) -/ ring
  have w (a b : ℕ) (f : ℕ → ℝ) : ∑ i ∈ I a b, WC a b i.1 i.2 * GM 2 (a-i.1+(b-i.2)) * GM (1/2) (i.1+i.2) * f (i.1+i.2) = ∑ c ∈ range ((a+b)/2+1), WW a b c * f (2*c) := by
    simp only [WW, sum_mul]; rw [← sc3, sum_product]; refine sum_congr rfl fun i hi => sum_congr rfl fun j hj => ?_
    --> i : ℕ;  hi : i ∈ range (a + 1);  j : ℕ;  hj : j ∈ range (b + 1)
    --> ⊢ WC a b (i, j).1 (i, j).2 * GM 2 (a - (i, j).1 + (b - (i, j).2)) * GM (1 / 2) ((i, j).1 + (i, j).2) * f ((i, j).1 + (i, j).2) = ∑ k ∈ range ((a + b) / 2 + 1), (if i + j = 2 * k then WC a b i j * GM 2 (a - i + (b - j)) * GM (1 / 2) (i + j) else 0) * f (2 * k)
    rw [mem_range] at hi hj; dsimp only
    --> hi : i < a + 1;  hj : j < b + 1
    --> ⊢ … * f (i + j) = ∑ k ∈ range ((a + b) / 2 + 1), (if i + j = 2 * k then WC a b i j * GM 2 (a - i + (b - j)) * GM (1 / 2) (i + j) else 0) * f (2 * k)
    by_cases o : (i+j)%2 = 1
    --> o : (i + j) % 2 = 1
    · rw [GM_odd o]; /-> ⊢ WC a b i j * GM 2 (a - i + (b - j)) * 0 * f (i + j) = ∑ k ∈ range ((a + b) / 2 + 1), (if i + j = 2 * k then WC a b i j * GM 2 (a - i + (b - j)) * 0 else 0) * f (2 * k) -/ simp
    --> o : ¬(i + j) % 2 = 1
    have : 2*((i+j)/2) = i+j := by omega
    rw [sum_eq_single_of_mem ((i+j)/2) (by rw [mem_range]; omega) fun c _ _ => by rw [if_neg (by omega), zero_mul], this, if_pos rfl]
  have m1 : MeasurePreserving fun z : Space × Space => (z.2, z.1 - z.2) := measurePreserving_prod_sub_swap volume volume
  have m2 : MeasurePreserving fun z : Space × Space => (z.1, z.2 + (1/2:ℝ) • z.1) :=
    (MeasurePreserving.id volume).skew_product (g := fun x y : Space => y + (1/2:ℝ) • x) (by unfold Function.uncurry; fun_prop) (.of_forall fun x => map_add_right_eq_self _ _)
  refine ((HI.sum (I (α 0) (β 0)) fun a _ => HI.sum (I (α 1) (β 1)) fun b _ => HI.sum (I (α 2) (β 2)) fun c _ =>
    ((h ![a.1+a.2,b.1+b.2,c.1+c.2]).pr (mo_hi two_pos ![α 0-a.1+(β 0-a.2),α 1-b.1+(β 1-b.2),α 2-c.1+(β 2-c.2)])).cm (WC (α 0) (β 0) a.1 a.2 * WC (α 1) (β 1) b.1 b.2 * WC (α 2) (β 2) c.1 c.2)).mp (m2.comp (Measure.measurePreserving_swap.comp m1))).cg (fun ⟨x,y⟩ => ?_) ?_
  --> x✝ : Space × Space;  x y : Space  ⊢ (long)
  · dsimp only [Function.comp, Prod.swap]
    have g : gau 1 x * gau 1 y = gau (1/2) (x-y) * gau 2 (y+(1/2:ℝ) • (x-y)) := by
      simp only [gau, ← Real.exp_add, EuclideanSpace.real_norm_sq_eq, Fin.sum_univ_three]; congr 1; simp; /-> ⊢ -x.ofLp 2 ^ 2 + (-x.ofLp 1 ^ 2 + -x.ofLp 0 ^ 2) + (-y.ofLp 2 ^ 2 + (-y.ofLp 1 ^ 2 + -y.ofLp 0 ^ 2)) = -(2⁻¹ * ((x.ofLp 0 - y.ofLp 0) ^ 2 + (x.ofLp 1 - y.ofLp 1) ^ 2 + (x.ofLp 2 - y.ofLp 2) ^ 2)) + -(2 * ((y.ofLp 0 + 2⁻¹ * (x.ofLp 0 - y.ofLp 0)) ^ 2 + (y.ofLp 1 + 2⁻¹ * (x.ofLp 1 - y.ofLp 1)) ^ 2 + (y.ofLp 2 + 2⁻¹ * (x.ofLp 2 - y.ofLp 2)) ^ 2)) -/ ring
    have p (d) : x d^α d * y d^β d = _ := Eq.trans (by simp; congr 2 <;> ring) (e (α d) (β d) ((y+(1/2:ℝ) • (x-y)) d) ((x-y) d))
    --> p : ∀ (d : Fin 3), x.ofLp d ^ α d * y.ofLp d ^ β d = ∑ i ∈ I (α d) (β d), WC (α d) (β d) i.1 i.2 * (y + (1 / 2) • (x - y)).ofLp d ^ (α d - i.1 + (β d - i.2)) * (x - y).ofLp d ^ (i.1 + i.2)
    --> ⊢ (long)
    trans k ‖x-y‖ * (gau 1 x * gau 1 y) * ((x 2^α 2*y 2^β 2) * (x 1^α 1*y 1^β 1) * (x 0^α 0*y 0^β 0))
    · rw [g,p,p,p]; generalize y+(1/2:ℝ) • (x-y) = u; generalize x-y = v
      --> u v : Space  ⊢ (long)
      simp only [mul_sum]; sc; simp only [sum_mul, mul_sum]; sc; simp only [mo, Fin.prod_univ_three, Matrix.cons_val]; /-> x✝⁵ : ℕ × ℕ;  x✝⁴ : x✝⁵ ∈ I (α 0) (β 0);  x✝³ : ℕ × ℕ;  x✝² : x✝³ ∈ I (α 1) (β 1);  x✝¹ : ℕ × ℕ;  x✝ : x✝¹ ∈ I (α 2) (β 2)  ⊢ (long) -/ ring
    --> ⊢ k ‖x - y‖ * (gau 1 x * gau 1 y) * (x.ofLp 2 ^ α 2 * y.ofLp 2 ^ β 2 * (x.ofLp 1 ^ α 1 * y.ofLp 1 ^ β 1) * (x.ofLp 0 ^ α 0 * y.ofLp 0 ^ β 0)) = k ‖x - y‖ * (mo α x * gau 1 x * (mo β y * gau 1 y))
    · simp only [mo, Fin.prod_univ_three]; /-> ⊢ … = k ‖x - y‖ * (x.ofLp 0 ^ α 0 * x.ofLp 1 ^ α 1 * x.ofLp 2 ^ α 2 * gau 1 x * (y.ofLp 0 ^ β 0 * y.ofLp 1 ^ β 1 * y.ofLp 2 ^ β 2 * gau 1 y)) -/ ring
  --> ⊢ ∑ i ∈ I (α 0) (β 0), ∑ i_1 ∈ I (α 1) (β 1), ∑ i_2 ∈ I (α 2) (β 2), WC (α 0) (β 0) i.1 i.2 * WC (α 1) (β 1) i_1.1 i_1.2 * WC (α 2) (β 2) i_2.1 i_2.2 * ((∏ d, GM (1 / 2) (![i.1 + i.2, i_1.1 + i_1.2, i_2.1 + i_2.2] d)) * F (dg ![i.1 + i.2, i_1.1 + i_1.2, i_2.1 + i_2.2] / 2) * ∏ d, GM 2 (![α 0 - i.1 + (β 0 - i.2), α 1 - i_1.1 + (β 1 - i_1.2), α 2 - i_2.1 + (β 2 - i_2.2)] d)) = JJ F α β
  · have q (a b c : ℕ) : F (a+b+c) = F ((2*a+2*b+2*c)/2) := by congr 1; /-> ⊢ a + b + c = (2 * a + 2 * b + 2 * c) / 2 -/ omega
    unfold JJ; simp only [q]
    --> ⊢ … = ∑ x ∈ range ((α 0 + β 0) / 2 + 1), WW (α 0) (β 0) x * ∑ x_1 ∈ range ((α 1 + β 1) / 2 + 1), WW (α 1) (β 1) x_1 * ∑ x_2 ∈ range ((α 2 + β 2) / 2 + 1), WW (α 2) (β 2) x_2 * F ((2 * x + 2 * x_1 + 2 * x_2) / 2)
    simp only [← fun t => w (α 2) (β 2) fun c => F ((t+c)/2)]
    --> ⊢ … = ∑ x ∈ range ((α 0 + β 0) / 2 + 1), WW (α 0) (β 0) x * ∑ x_1 ∈ range ((α 1 + β 1) / 2 + 1), WW (α 1) (β 1) x_1 * ∑ i ∈ I (α 2) (β 2), WC (α 2) (β 2) i.1 i.2 * GM 2 (α 2 - i.1 + (β 2 - i.2)) * GM (1 / 2) (i.1 + i.2) * F ((2 * x + 2 * x_1 + (i.1 + i.2)) / 2)
    refine Eq.trans ?_ (w _ _ fun a => ∑ b ∈ _, WW (α 1) (β 1) b * ∑ i ∈ I (α 2) (β 2), WC (α 2) (β 2) i.1 i.2 * GM 2 (α 2-i.1+(β 2-i.2)) * GM (1/2) (i.1+i.2) * F ((a+2*b+(i.1+i.2))/2))
    --> ⊢ … = ∑ i ∈ I (α 0) (β 0), WC (α 0) (β 0) i.1 i.2 * GM 2 (α 0 - i.1 + (β 0 - i.2)) * GM (1 / 2) (i.1 + i.2) * ∑ b ∈ range ((α 1 + β 1) / 2 + 1), WW (α 1) (β 1) b * ∑ i_1 ∈ I (α 2) (β 2), WC (α 2) (β 2) i_1.1 i_1.2 * GM 2 (α 2 - i_1.1 + (β 2 - i_1.2)) * GM (1 / 2) (i_1.1 + i_1.2) * F ((i.1 + i.2 + 2 * b + (i_1.1 + i_1.2)) / 2)
    refine sum_congr rfl fun a _ => ?_
    --> a : ℕ × ℕ;  x✝ : a ∈ I (α 0) (β 0)  ⊢ (long)
    rw [← w _ _ fun b => ∑ i ∈ I (α 2) (β 2), WC (α 2) (β 2) i.1 i.2 * GM 2 (α 2-i.1+(β 2-i.2)) * GM (1/2) (i.1+i.2) * F ((a.1+a.2+b+(i.1+i.2))/2)]
    simp only [mul_sum]; sc; simp only [dg, Fin.prod_univ_three, Matrix.cons_val]; /-> x✝² : x✝³ ∈ I (α 1) (β 1);  x✝ : x✝¹ ∈ I (α 2) (β 2)  ⊢ (long) -/ ring
lemma gau_conv {a b : ℝ} (ha : 0 < a) (hb : 0 < b) (x y : Space) : HI (fun z => 1 * (gau a (z-x) * gau b (z-y))) (√(Real.pi/(a+b))^3 * g1 (a*b/(a+b)) ‖x-y‖) := by
  refine (((mo_hi (add_pos ha hb) 0).mp (measurePreserving_sub_right volume ((a+b)⁻¹ • (a • x + b • y)))).cm (g1 (a*b/(a+b)) ‖x-y‖)).cg (fun z => ?_) (by simp [GM_0, mul_comm])
  --> z : Space
  --> ⊢ g1 (a * b / (a + b)) ‖x - y‖ * (mo 0 (z - (a + b)⁻¹ • (a • x + b • y)) * gau (a + b) (z - (a + b)⁻¹ • (a • x + b • y))) = 1 * (gau a (z - x) * gau b (z - y))
  simp [mo, gau, g1, ← Real.exp_add, EuclideanSpace.real_norm_sq_eq, Fin.sum_univ_three]; field_simp; ring
lemma g1_cell {a r r0 r1 : ℝ} (ha : 0 ≤ a) (h : 0 ≤ r0) (h0 : r0 ≤ r) (h1 : r ≤ r1) : |g1 a r - g1 a r0 + a * g1 a r0 * (r^2-r0^2)| ≤ g1 a r0 * (a*(r1^2-r0^2))^2 := by
  have p : 0 ≤ r^2-r0^2 := by nlinarith
  have q : r^2 ≤ r1^2 := by nlinarith
  have k (x : ℝ) (h : 0 ≤ x) : |Real.exp (-x) - 1 + x| ≤ x^2 := by
    rw [abs_of_nonneg (by linarith [Real.add_one_le_exp (-x)])]
    --> ⊢ Real.exp (-x) - 1 + x ≤ x ^ 2
    suffices Real.exp (-x) ≤ x^2-x+1 by linarith
    rw [Real.exp_neg]; grw [← Real.add_one_le_exp x]; rw [inv_le_iff_one_le_mul₀ (by linarith)]; /-> ⊢ 1 ≤ (x ^ 2 - x + 1) * (x + 1) -/ nlinarith [pow_nonneg h 3]
  have g : 0 < g1 a r0 := Real.exp_pos _
  calc _ = |g1 a r0 * (Real.exp (-(a*(r^2-r0^2))) - 1 + a*(r^2-r0^2))| := by simp only [mul_add, mul_sub, g1, ← Real.exp_add]; /-> ⊢ |Real.exp (-a * r ^ 2) - Real.exp (-a * r0 ^ 2) + (a * Real.exp (-a * r0 ^ 2) * r ^ 2 - a * Real.exp (-a * r0 ^ 2) * r0 ^ 2)| = |Real.exp (-a * r0 ^ 2 + -(a * r ^ 2 - a * r0 ^ 2)) - Real.exp (-a * r0 ^ 2) * 1 + (Real.exp (-a * r0 ^ 2) * (a * r ^ 2) - Real.exp (-a * r0 ^ 2) * (a * r0 ^ 2))| -/ ring_nf
    _ ≤ _ := by rw [abs_mul, abs_of_pos g]; grw [k _ (by positivity)]; /-> ⊢ g1 a r0 * (a * (r ^ 2 - r0 ^ 2)) ^ 2 ≤ g1 a r0 * (a * (r1 ^ 2 - r0 ^ 2)) ^ 2 -/ gcongr
lemma g1_le {a r r0 : ℝ} (ha : 0 ≤ a) (h : 0 ≤ r0) (h0 : r0 ≤ r) : g1 a r ≤ g1 a r0 := by simp only [g1, neg_mul]; /-> ⊢ Real.exp (-(a * r ^ 2)) ≤ Real.exp (-(a * r0 ^ 2)) -/ gcongr
lemma gs_cell {ι} (S : Finset ι) (c a : ι → ℝ) (ha : ∀ i ∈ S, 0 ≤ a i) {r r0 r1 : ℝ} (h : 0 ≤ r0) (h0 : r0 ≤ r) (h1 : r ≤ r1) :
    ∑ i ∈ S, c i * g1 (a i) r ≤ ∑ i ∈ S, c i * g1 (a i) r0 + max 0 (-∑ i ∈ S, c i * a i * g1 (a i) r0) * (r1^2-r0^2) + (∑ i ∈ S, |c i| * a i^2 * g1 (a i) r0) * (r1^2-r0^2)^2 := by
  have := mul_le_mul (le_max_right 0 (-∑ i ∈ S, c i * a i * g1 (a i) r0)) (show r^2-r0^2 ≤ r1^2-r0^2 by nlinarith) (by nlinarith) (le_max_left ..)
  --> this : (-∑ i ∈ S, c i * a i * g1 (a i) r0) * (r ^ 2 - r0 ^ 2) ≤ max 0 (-∑ i ∈ S, c i * a i * g1 (a i) r0) * (r1 ^ 2 - r0 ^ 2)
  grw [← this]; simp only [← sum_neg_distrib, sum_mul, ← sum_add_distrib]
  --> ⊢ ∑ i ∈ S, c i * g1 (a i) r ≤ ∑ x ∈ S, (c x * g1 (a x) r0 + -(c x * a x * g1 (a x) r0) * (r ^ 2 - r0 ^ 2) + |c x| * a x ^ 2 * g1 (a x) r0 * (r1 ^ 2 - r0 ^ 2) ^ 2)
  refine sum_le_sum fun i hi => ?_
  --> i : ι;  hi : i ∈ S
  --> ⊢ c i * g1 (a i) r ≤ c i * g1 (a i) r0 + -(c i * a i * g1 (a i) r0) * (r ^ 2 - r0 ^ 2) + |c i| * a i ^ 2 * g1 (a i) r0 * (r1 ^ 2 - r0 ^ 2) ^ 2
  have := (le_abs_self _).trans ((abs_mul (c i) _).trans_le (mul_le_mul_of_nonneg_left (g1_cell (ha i hi) h h0 h1) (abs_nonneg _)))
  --> this : c i * (g1 (a i) r - g1 (a i) r0 + a i * g1 (a i) r0 * (r ^ 2 - r0 ^ 2)) ≤ |c i| * (g1 (a i) r0 * (a i * (r1 ^ 2 - r0 ^ 2)) ^ 2)
  linarith
end

noncomputable section -- Herm
section
open Polynomial Function
def HP (s : ℝ) : ℕ → ℝ[X]
  | 0 => 1
  | n+1 => C (2*s) * (X * HP s n) - derivative (HP s n)
lemma HP_d (s n) : derivative (HP s n) = C (2*s) * n * HP s (n-1) := by
  induction n with
  | zero => simp [HP]
  | succ n i =>
    rw [HP]; simp only [derivative_sub, derivative_mul, derivative_C, derivative_X, i, derivative_natCast, Nat.add_sub_cancel]
    cases n; simp; simp only [Nat.add_sub_cancel, HP]; push_cast; ring
def hn (s : ℝ) (n : ℕ) := (2*s)^n * n.factorial * √(Real.pi/s)
lemma hn_pos {s} (h : 0 < s) (n) : 0 < hn s n := by unfold hn; /-> ⊢ 0 < (2 * s) ^ n * ↑n.factorial * √(Real.pi / s) -/ positivity
lemma hn_s (s n) : hn s (n+1) = 2*s*(n+1)*hn s n := by simp [hn, Nat.factorial]; /-> ⊢ (2 * s) ^ (n + 1) * ((↑n + 1) * ↑n.factorial) * √(Real.pi / s) = 2 * s * (↑n + 1) * ((2 * s) ^ n * ↑n.factorial * √(Real.pi / s)) -/ ring
lemma pe_i {s} (h : 0 < s) (P : ℝ[X]) : Integrable fun x => P.eval x * g1 s x := by
  simp only [eval_eq_sum_range]; /-> ⊢ Integrable (fun x => (∑ i ∈ range (P.natDegree + 1), P.coeff i * x ^ i) * g1 s x) volume -/ exact (HI.lin _ _ fun i _ => GM_hi h i).i
lemma pe_d (s) (P : ℝ[X]) (x) : HasDerivAt (fun x => P.eval x * g1 s x) ((derivative P - C (2*s) * X * P).eval x * g1 s x) x :=
  ((P.hasDerivAt x).mul (g1_d s x)).congr_deriv (by simp; /-> ⊢ Polynomial.eval x (derivative P) * g1 s x + -(Polynomial.eval x P * (2 * s * x * g1 s x)) = (Polynomial.eval x (derivative P) - 2 * s * x * Polynomial.eval x P) * g1 s x -/ ring)
lemma HP_o {s} (h : 0 < s) (n m) : HI (fun x => (HP s n).eval x * (HP s m).eval x * g1 s x) (kd n m * hn s n) := by
  have k (n m) {a} (H : HI (fun x => (HP s n).eval x * (HP s (m-1)).eval x * g1 s x) a) : HI (fun x => (HP s (n+1)).eval x * (HP s m).eval x * g1 s x) (2*s*m*a) :=
    ((H.cm (2*s*m)).sub ⟨pe_i h _, integral_eq_zero_of_hasDerivAt_of_integrable (pe_d s (HP s n * HP s m)) (pe_i h _) (pe_i h _)⟩).cg (fun x => by simp [HP, HP_d s m]; ring) (by ring)
  induction n generalizing m with
  --> ⊢ HI (fun x => Polynomial.eval x (HP s 0) * Polynomial.eval x (HP s m) * g1 s x) (kd 0 m * hn s 0)
  | zero => cases m with
    --> ⊢ HI (fun x => Polynomial.eval x (HP s 0) * Polynomial.eval x (HP s 0) * g1 s x) (kd 0 0 * hn s 0)
    | zero => simpa [HP, kd, hn, GM_0] using GM_hi h 0
    --> ⊢ HI (fun x => Polynomial.eval x (HP s 0) * Polynomial.eval x (HP s (m + 1)) * g1 s x) (kd 0 (m + 1) * hn s 0)
    | succ m => exact (k m 0 ⟨by simpa [HP] using pe_i h (HP s m),rfl⟩).cg (fun x => by ring) (by simp [kd])
  --> i : ∀ (m : ℕ), HI (fun x => Polynomial.eval x (HP s n) * Polynomial.eval x (HP s m) * g1 s x) (kd n m * hn s n)
  --> ⊢ HI (fun x => Polynomial.eval x (HP s (n + 1)) * Polynomial.eval x (HP s m) * g1 s x) (kd (n + 1) m * hn s (n + 1))
  | succ n i => exact (k n m (i _)).cg (fun _ => rfl) (by cases m <;> simp [kd, hn_s]; /-> ⊢ (if n = n✝ then 2 * s * (↑n✝ + 1) * hn s n else 0) = if n = n✝ then 2 * s * (↑n + 1) * hn s n else 0 -/ split_ifs <;> simp [*])
def pg (P : Fin 3 → ℝ[X]) (s : ℝ) (x : Space) := ∏ d, (P d).eval (x d) * g1 s (x d)
lemma pg_eq (P s x) : pg P s x = (∏ d, (P d).eval (x d)) * gau s x := by rw [pg, prod_mul_distrib, gau_eq]
lemma pg_dc {s} (h : 0 < s) (P) : Dc (pg P s) := by
  refine Dc.cg ?_ fun x => (pg_eq ..).symm
  --> ⊢ Dc fun x => (∏ d, Polynomial.eval (x.ofLp d) (P d)) * gau s x
  simp only [eval_eq_sum_range, prod_univ_sum, sum_mul]
  --> ⊢ Dc fun x => ∑ i ∈ Fintype.piFinset fun i => range ((P i).natDegree + 1), (∏ i_1, (P i_1).coeff (i i_1) * x.ofLp i_1 ^ i i_1) * gau s x
  exact Dc.sum _ fun _ => (Md.prod _ fun d => (Md.c _).mul ((Md.co d).pow _)).dc (.gau h)
lemma pg_sm (P s) : ContDiff ℝ (⊤:ℕ∞) (pg P s) := by
  unfold pg g1; simp only [eval_eq_sum_range]; /-> ⊢ ContDiff ℝ ↑⊤ fun x => ∏ x_1, (∑ i ∈ range ((P x_1).natDegree + 1), (P x_1).coeff i * x.ofLp x_1 ^ i) * Real.exp (-s * x.ofLp x_1 ^ 2) -/ exact contDiff_prod fun d _ => by fun_prop
lemma pg_df (P s) : Differentiable ℝ (pg P s) := (pg_sm P s).differentiable (by simp)
lemma pg_up (P : Fin 3 → ℝ[X]) (s d Q x) : pg (update P d Q) s x = Q.eval (x d) * g1 s (x d) * ∏ e ∈ univ.erase d, (P e).eval (x e) * g1 s (x e) := by
  rw [pg, ← mul_prod_erase _ _ (mem_univ d), update_self]; congr 1; /-> ⊢ ∏ x_1 ∈ univ.erase d, Polynomial.eval (x.ofLp x_1) (Function.update P d Q x_1) * g1 s (x.ofLp x_1) = … -/ exact prod_congr rfl fun e h => by rw [update_of_ne (ne_of_mem_erase h)]
lemma pg_pd (P s d x) : pd d (pg P s) x = pg (update P d (derivative (P d) - C (2*s) * X * P d)) s x := by
  have : HasFDerivAt (pg P s) _ x := HasFDerivAt.finset_prod (u := univ) fun e _ => ((pe_d s (P e) (x e)).comp_hasFDerivAt x (EuclideanSpace.proj (𝕜 := ℝ) e).hasFDerivAt :)
  --> this : HasFDerivAt (pg P s) (∑ i, (∏ j ∈ univ.erase i, Polynomial.eval (x.ofLp j) (P j) * g1 s (x.ofLp j)) • (Polynomial.eval (x.ofLp i) (derivative (P i) - C (2 * s) * X * P i) * g1 s (x.ofLp i)) • EuclideanSpace.proj i) x
  rw [pd, this.fderiv, pg_up]; /-> ⊢ (∑ i, (∏ j ∈ univ.erase i, Polynomial.eval (x.ofLp j) (P j) * g1 s (x.ofLp j)) • (Polynomial.eval (x.ofLp i) (derivative (P i) - C (2 * s) * X * P i) * g1 s (x.ofLp i)) • EuclideanSpace.proj i) (EuclideanSpace.single d 1) = Polynomial.eval (x.ofLp d) … * g1 s (x.ofLp d) * ∏ e ∈ univ.erase d, Polynomial.eval (x.ofLp e) (P e) * g1 s (x.ofLp e) -/ simp [mul_comm]
lemma ibp {f u : Space → ℝ} {d} (a : Differentiable ℝ f) (b : Differentiable ℝ u) (h1 : Integrable fun x => pd d f x * u x) (h2 : Integrable fun x => f x * pd d u x) (h3 : Integrable fun x => f x * u x) :
    HI (fun x => f x * pd d u x + pd d f x * u x) 0 :=
  ((HI.mk h2 (integral_mul_fderiv_eq_neg_fderiv_mul_of_integrable h1 h2 h3 (fun x _ => a x) (fun x _ => b x))).add ⟨h1,rfl⟩).cg (fun _ => rfl) (neg_add_cancel _)
lemma pg_ibp {s} (h : 0 < s) (P) {u d} (b : Differentiable ℝ u) (h1 : Dc u) (h2 : Dc (pd d u)) : HI (fun x => pg P s x * pd d u x + pd d (pg P s) x * u x) 0 :=
  ibp (pg_df P s) b (((pg_dc h _).cg fun x => (pg_pd ..).symm).mul h1).hi.i ((pg_dc h _).mul h2).hi.i ((pg_dc h _).mul h1).hi.i
def hf (s t : ℝ) (n : MI) := pg (fun d => HP s (n d)) t
def Hn (s : ℝ) (n : MI) := ∏ d, hn s (n d)
lemma Hn_pos {s} (h : 0 < s) (n) : 0 < Hn s n := prod_pos fun _ _ => hn_pos h _
lemma hf_up (s t n d k) : hf s t (update n d k) = pg (update (fun d => HP s (n d)) d (HP s k)) t := by
  unfold hf; congr 1; /-> ⊢ (fun d_1 => HP s (Function.update n d k d_1)) = Function.update (fun d => HP s (n d)) d (HP s k) -/ exact comp_update (HP s) ..
lemma hf_x (s t n d) : hf s t n = pg (update (fun d => HP s (n d)) d (HP s (n d))) t := by rw [← hf_up, update_eq_self]
lemma kd_pi {ι κ} [Fintype ι] [DecidableEq κ] (a b : ι → κ) : ∏ i, kd (a i) (b i) = kd a b := by simp [kd, prod_boole, funext_iff]
lemma hf_o {s} (h : 0 < s) (n m) : HI (fun x => hf s (s/2) n x * hf s (s/2) m x) (kd n m * Hn s n) :=
  (HI.tp fun d => HP_o h (n d) (m d)).cg (fun x => by simp only [hf, pg_eq, prod_mul_distrib, ← gau_eq]; rw [mul_mul_mul_comm, gau_mul, add_halves]) (by rw [prod_mul_distrib, kd_pi, Hn])
lemma Dc.l2 {f : Space → ℝ} (h : Dc f) : MemLp f 2 := (memLp_two_iff_integrable_sq h.1.aestronglyMeasurable).2 h.sq.hi.i
open FourierTransform in
lemma complete {s} (h : 0 < s) {r : Space → ℝ} (hr : MemLp r 2) (o : ∀ n, ∫ x, hf s (s/2) n x * r x = 0) : r =ᵐ[volume] 0 := by
  have I {f} (d : Dc f) : Integrable fun x => f x * r x := d.l2.integrable_mul hr
  have h2 := half_pos h
  --> h2 : 0 < s / 2
  have a (t : Space) (k : ℕ) : ∀ n, HI (fun x => inner ℝ x t^k * hf s (s/2) n x * r x) 0 := by
    induction k with
    --> ⊢ ∀ (n : MI), HI (fun x => inner ℝ x t ^ 0 * hf s (s / 2) n x * r x) 0
    | zero => intro n; /-> n : MI -/ simpa using HI.mk (I (f := hf s (s/2) n) (pg_dc h2 _)) (o n)
    | succ k i =>
      --> i : ∀ (n : MI), HI (fun x => inner ℝ x t ^ k * hf s (s / 2) n x * r x) 0
      --> ⊢ ∀ (n : MI), HI (fun x => inner ℝ x t ^ (k + 1) * hf s (s / 2) n x * r x) 0
      refine fun n => (HI.su fun d => (((i (update n d (n d+1))).cm (1/(2*s))).add ((i (update n d (n d-1))).cm (n d))).cm (t d)).cg (fun x => ?_) (by simp)
      --> n : MI;  x : Space
      --> ⊢ ∑ i, t.ofLp i * (1 / (2 * s) * (inner ℝ x t ^ k * hf s (s / 2) (Function.update n i (n i + 1)) x * r x) + ↑(n i) * (inner ℝ x t ^ k * hf s (s / 2) (Function.update n i (n i - 1)) x * r x)) = …
      rw [pow_succ]; generalize inner ℝ x t^k = c
      --> c : ℝ
      --> ⊢ ∑ i, t.ofLp i * (1 / (2 * s) * (c * … * r x) + ↑(n i) * (c * … * r x)) = c * inner ℝ x t * hf s (s / 2) n x * r x
      rw [PiLp.inner_apply]; sms; refine sum_congr rfl fun d _ => ?_
      --> d : Fin 3;  x✝ : d ∈ univ
      --> ⊢ t.ofLp d * (1 / (2 * s) * (c * hf s (s / 2) (Function.update n d (n d + 1)) x * r x) + ↑(n d) * (c * hf s (s / 2) (Function.update n d (n d - 1)) x * r x)) = c * inner ℝ (x.ofLp d) (t.ofLp d) * hf s (s / 2) n x * r x
      rw [hf_up, hf_up, hf_x s _ n d]; simp only [pg_up, HP, HP_d]; simp; field_simp; ring
  let f (x : Space) : ℂ := (gau (s/2) x * r x : ℝ)
  have fi : Integrable f := (I (.gau h2)).ofReal
  have z (t : Space) : 𝓕 f t = 0 := by
    have A (k : ℕ) : HI (fun x => inner ℝ x t^k * (gau (s/2) x * r x)) 0 := by simpa [hf, pg_eq, HP, mul_assoc] using a t k 0
    let w (x : Space) : ℂ := (-2*Real.pi*inner ℝ x t:ℝ) * Complex.I
    have wc : Continuous w := by unfold w; /-> ⊢ Continuous fun x => ↑(-2 * Real.pi * inner ℝ x t) * Complex.I -/ fun_prop
    have S (x : Space) := (NormedSpace.expSeries_div_hasSum_exp ‖w x‖).mul_right ‖f x‖
    --> S : ∀ (x : Space), HasSum (fun i => ‖w x‖ ^ i / ↑i.factorial * ‖f x‖) (NormedSpace.exp ‖w x‖ * ‖f x‖)
    have := hasSum_integral_of_dominated_convergence (μ := volume) (F := fun (k : ℕ) x => w x^k / k.factorial * f x) (f := fun x => NormedSpace.exp (w x) * f x) (fun k x => ‖w x‖^k / k.factorial * ‖f x‖)
      (fun k => (Continuous.aestronglyMeasurable (by fun_prop)).mul fi.1) (fun k => .of_forall fun x => by simp) (.of_forall fun x => (S x).summable) (by
        --> ⊢ Integrable (fun a => ∑' (n : ℕ), ‖w a‖ ^ n / ↑n.factorial * ‖f a‖) volume
        simp only [fun x => (S x).tsum_eq, ← Real.exp_eq_exp_ℝ]
        --> ⊢ Integrable (fun a => Real.exp ‖w a‖ * ‖f a‖) volume
        refine ((I (.gau (half_pos h2))).norm.const_mul (Real.exp ((2*Real.pi*‖t‖)^2/s))).mono' ((Continuous.aestronglyMeasurable (by fun_prop)).mul fi.1.norm) (.of_forall fun x => ?_)
        --> x : Space
        --> ⊢ ‖Real.exp ‖w x‖ * ‖f x‖‖ ≤ Real.exp ((2 * Real.pi * ‖t‖) ^ 2 / s) * ‖gau (s / 2 / 2) x * r x‖
        simp only [w, f, norm_mul, Complex.norm_real, Complex.norm_I, Real.norm_eq_abs, abs_abs, gau, Real.abs_exp, abs_neg, abs_two, abs_of_pos Real.pi_pos, ← mul_assoc, ← Real.exp_add]
        --> ⊢ Real.exp (2 * Real.pi * |inner ℝ x t| * 1 + -(s / 2) * ‖x‖ ^ 2) * |r x| ≤ Real.exp ((2 * Real.pi * ‖t‖) ^ 2 / s + -(s / 2 / 2) * ‖x‖ ^ 2) * |r x|
        gcongr Real.exp ?_ * _; grw [abs_real_inner_le_norm]
        --> ⊢ 2 * Real.pi * (‖x‖ * ‖t‖) * 1 + -(s / 2) * ‖x‖ ^ 2 ≤ (2 * Real.pi * ‖t‖) ^ 2 / s + -(s / 2 / 2) * ‖x‖ ^ 2
        rw [← sub_le_iff_le_add, le_div_iff₀ h]; /-> ⊢ (2 * Real.pi * (‖x‖ * ‖t‖) * 1 + -(s / 2) * ‖x‖ ^ 2 - -(s / 2 / 2) * ‖x‖ ^ 2) * s ≤ (2 * Real.pi * ‖t‖) ^ 2 -/ nlinarith [sq_nonneg (2*Real.pi*‖t‖-s*‖x‖/2)])
      (.of_forall fun x => (NormedSpace.expSeries_div_hasSum_exp (w x)).mul_right (f x))
    --> this : HasSum (fun n => ∫ (a : Space), w a ^ n / ↑n.factorial * f a) (∫ (a : Space), NormedSpace.exp (w a) * f a)
    have e (k : ℕ) : ∫ x, w x^k / k.factorial * f x = 0 := by
      trans ∫ x, (-2*Real.pi*Complex.I)^k/k.factorial * ((inner ℝ x t^k * (gau (s/2) x * r x) : ℝ) : ℂ)
      --> ⊢ … = ∫ (x : Space), (-2 * ↑Real.pi * Complex.I) ^ k / ↑k.factorial * ↑(inner ℝ x t ^ k * (gau (s / 2) x * r x))
      · congr 1; funext x; simp only [w,f]; push_cast; simp only [mul_pow]; /-> x : Space  ⊢ (-2) ^ k * ↑Real.pi ^ k * ↑(inner ℝ x t) ^ k * Complex.I ^ k / ↑k.factorial * (↑(gau (s / 2) x) * ↑(r x)) = (-2) ^ k * ↑Real.pi ^ k * Complex.I ^ k / ↑k.factorial * (↑(inner ℝ x t) ^ k * (↑(gau (s / 2) x) * ↑(r x))) -/ ring
      --> ⊢ ∫ (x : Space), (-2 * ↑Real.pi * Complex.I) ^ k / ↑k.factorial * ↑(inner ℝ x t ^ k * (gau (s / 2) x * r x)) = 0
      rw [integral_const_mul, integral_complex_ofReal, (A k).e]; /-> ⊢ (-2 * ↑Real.pi * Complex.I) ^ k / ↑k.factorial * ↑0 = 0 -/ simp
    simp only [e, ← Complex.exp_eq_exp_ℂ] at this
    --> this : HasSum (fun n => 0) (∫ (a : Space), Complex.exp (w a) * f a)
    rw [Real.fourier_eq']; /-> ⊢ ∫ (v : Space), Complex.exp (↑(-2 * Real.pi * inner ℝ v t) * Complex.I) • f v = 0 -/ exact this.unique hasSum_zero
  have := ae_eq_zero_of_integral_contDiff_smul_eq_zero fi.locallyIntegrable fun g a b => by
    --> g : Space → ℝ;  a : ContDiff ℝ (↑⊤) g;  b : HasCompactSupport g  ⊢ ∫ (x : Space), g x • f x = 0
    let G : SchwartzMap Space ℂ := (b.comp_left (g := Complex.ofRealCLM) rfl).toSchwartzMap (Complex.ofRealCLM.contDiff.comp a)
    have := VectorFourier.integral_fourierIntegral_smul_eq_flip (L := innerₗ Space) Real.continuous_fourierChar continuous_inner (SchwartzMap.integrable (μ := volume) (𝓕⁻ G)) fi
    --> this : ∫ (ξ : Space), VectorFourier.fourierIntegral 𝐞 volume (innerₗ Space) (⇑(𝓕⁻ G)) ξ • f ξ ∂volume = ∫ (x : Space), (𝓕⁻ G) x • VectorFourier.fourierIntegral 𝐞 volume (innerₗ Space).flip f x ∂volume
    rw [flip_innerₗ] at this
    --> this : … = ∫ (x : Space), (𝓕⁻ G) x • VectorFourier.fourierIntegral 𝐞 volume (innerₗ Space) f x ∂volume
    change ∫ x, (𝓕 (𝓕⁻ G)) x • f x = ∫ x, (𝓕⁻ G) x • 𝓕 f x at this
    simp [z] at this; /-> this : ∫ (x : Space), G x * f x = 0 -/ exact this
  --> this : ∀ᵐ (x : Space), f x = 0
  filter_upwards [this] with x hx
  --> x : Space;  hx : f x = 0  ⊢ r x = 0 x
  simpa [f, (gau_pos _ _).ne'] using hx
lemma parseval {s} (h : 0 < s) {f} (d : Dc f) : HasSum (fun n => (∫ x, hf s (s/2) n x * f x)^2 / Hn s n) (∫ x, f x^2) := by
  have D (n) : Dc (hf s (s/2) n) := pg_dc (half_pos h) _
  have i1 {f} (d : Dc f) (r : Lp ℝ 2 (volume : Measure Space)) : inner ℝ (d.l2.toLp f) r = ∫ x, f x * r x :=
    integral_congr_ae (by filter_upwards [d.l2.coeFn_toLp] with x e; /-> d✝ : Dc f✝;  r : ↥(Lp ℝ 2 volume);  x : Space;  e : ↑↑(MemLp.toLp f ⋯) x = f x  ⊢ inner ℝ (↑↑(MemLp.toLp f ⋯) x) (↑↑r x) = f x * ↑↑r x -/ simp [e, mul_comm])
  have i2 {f g : Space → ℝ} (d : Dc f) (k : Dc g) : inner ℝ (d.l2.toLp f) (k.l2.toLp g) = ∫ x, f x * g x :=
    (i1 d _).trans (integral_congr_ae (by filter_upwards [k.l2.coeFn_toLp] with x e; /-> d✝ : Dc f✝;  g : Space → ℝ;  k : Dc g;  x : Space;  e : ↑↑(MemLp.toLp g ⋯) x = g x  ⊢ f x * ↑↑(MemLp.toLp g ⋯) x = f x * g x -/ rw [e]))
  let v (n) := (√(Hn s n))⁻¹ • (D n).l2.toLp _
  have p (n) := Hn_pos h n
  --> p : ∀ (n : MI), 0 < Hn s n
  have q (n) : (√(Hn s n))⁻¹ * (√(Hn s n))⁻¹ = (Hn s n)⁻¹ := by rw [← mul_inv, Real.mul_self_sqrt (p n).le]
  have o : Orthonormal ℝ v := orthonormal_iff_ite.2 fun n m => by
    --> n m : MI  ⊢ inner ℝ (v n) (v m) = if n = m then 1 else 0
    simp only [v, real_inner_smul_left, real_inner_smul_right, i2 (D n) (D m), (hf_o h n m).e, kd]
    --> ⊢ (√(Hn s m))⁻¹ * ((√(Hn s n))⁻¹ * ((if n = m then 1 else 0) * Hn s n)) = if n = m then 1 else 0
    split_ifs with e; simp [e, ← mul_assoc, q, (p m).ne']; /-> e : ¬n = m  ⊢ (√(Hn s m))⁻¹ * ((√(Hn s n))⁻¹ * (0 * Hn s n)) = 0 -/ simp
  have := (HilbertBasis.mkOfOrthogonalEqBot o ((Submodule.eq_bot_iff _).2 fun r hr => Lp.eq_zero_iff_ae_eq_zero.2 (complete h (Lp.memLp r) fun n => by
    --> r : ↥(Lp ℝ 2 volume);  hr : r ∈ (Submodule.span ℝ (Set.range v))ᗮ;  n : MI
    --> ⊢ ∫ (x : Space), hf s (s / 2) n x * ↑↑r x = 0
    have := hr (v n) (Submodule.subset_span ⟨n,rfl⟩)
    --> this : inner ℝ (v n) r = 0
    rw [real_inner_smul_left, i1 (D n)] at this
    --> this : (√(Hn s n))⁻¹ * ∫ (x : Space), hf s (s / 2) n x * ↑↑r x = 0
    exact (mul_eq_zero.1 this).resolve_left (by have := p n; positivity)))).hasSum_inner_mul_inner (d.l2.toLp f) (d.l2.toLp f)
  --> this : HasSum (fun i => inner ℝ (MemLp.toLp f ⋯) ((HilbertBasis.mkOfOrthogonalEqBot o ⋯) i) * inner ℝ ((HilbertBasis.mkOfOrthogonalEqBot o ⋯) i) (MemLp.toLp f ⋯)) (inner ℝ (MemLp.toLp f ⋯) (MemLp.toLp f ⋯))
  simp only [HilbertBasis.coe_mkOfOrthogonalEqBot, i2 d d, ← sq] at this
  --> this : HasSum (fun i => inner ℝ (MemLp.toLp f ⋯) (v i) * inner ℝ (v i) (MemLp.toLp f ⋯)) (∫ (x : Space), f x ^ 2)
  refine this.congr_fun fun n => ?_
  --> n : MI  ⊢ … = inner ℝ (MemLp.toLp f ⋯) (v n) * inner ℝ (v n) (MemLp.toLp f ⋯)
  rw [real_inner_comm (v n), real_inner_smul_left, i2 (D n) d, mul_mul_mul_comm, q]; /-> ⊢ … = (Hn s n)⁻¹ * ((∫ (x : Space), hf s (s / 2) n x * f x) * ∫ (x : Space), hf s (s / 2) n x * f x) -/ ring
lemma osc {s} (h : 0 < s) (h1 : s < 1) {u} (df : Differentiable ℝ u) (du : Dc u) (dd : ∀ d, Dc (pd d u)) (N : ℕ) (S : Finset MI) (hS : ∀ n, n ∉ S → N ≤ dg n) :
    ∃ a, HI (fun x => gau (1-s) x * (∑ d, pd d u x^2 - (2*s*N+3*(2*s-1) - (2*s-1)*‖x‖^2) * u x^2)) a ∧
      0 ≤ a + ∑ n ∈ S, 2*s*(N-dg n)/Hn s n * (∫ x, hf s (1/2) n x * u x)^2 := by
  let θ : Space → ℝ := gau ((1-s)/2)
  have dθ : Dc θ := .gau (by linarith)
  have e (n x) : hf s (s/2) n x * θ x = hf s (1/2) n x := by simp only [hf, pg_eq, θ, mul_assoc, gau_mul]; congr 2; /-> ⊢ s / 2 + (1 - s) / 2 = 1 / 2 -/ ring
  have p0 := parseval h (dθ.mul du)
  --> p0 : HasSum (fun n => (∫ (x : Space), hf s (s / 2) n x * (θ x * u x)) ^ 2 / Hn s n) (∫ (x : Space), (θ x * u x) ^ 2)
  simp only [← mul_assoc, e] at p0
  --> p0 : HasSum (fun n => (∫ (x : Space), hf s (1 / 2) n x * u x) ^ 2 / Hn s n) (∫ (x : Space), (θ x * u x) ^ 2)
  have dA (d) := dθ.mul ((dd d).add (((Md.co d).dc du).cm (2*s-1)))
  --> dA : ∀ (d : Fin 3), Dc fun x => θ x * (pd d u x + (2 * s - 1) * (x.ofLp d * u x))
  have p1 (d) : HasSum (fun n : MI => 2*s*n d * ((∫ x, hf s (1/2) n x * u x)^2 / Hn s n)) (∫ x, (θ x * (pd d u x + (2*s-1) * (x d * u x)))^2) := by
    refine (Injective.hasSum_iff (g := fun n : MI => update n d (n d+1)) (fun a b e => funext fun k => by have := congrFun e k; simp only [update_apply] at this; grind) fun n hn => ?_).1 ((parseval h (dA d)).congr_fun fun n => ?_)
    --> n : Fin 3 → ℕ;  hn : n ∉ Set.range fun n => Function.update n d (n d + 1)
    --> ⊢ 2 * s * ↑(n d) * ((∫ (x : Space), hf s (1 / 2) n x * u x) ^ 2 / Hn s n) = 0
    · have : n d = 0 := by by_contra c; /-> c : ¬n d = 0  ⊢ False -/ exact hn ⟨update n d (n d-1), by simp; /-> ⊢ n d - 1 + 1 = n d -/ omega⟩
      simp [this]
    --> n : MI
    --> ⊢ (… ∘ fun n => Function.update n d (n d + 1)) n = (∫ (x : Space), hf s (s / 2) n x * …) ^ 2 / Hn s n
    have a : ∫ x, hf s (s/2) n x * (θ x * (pd d u x + (2*s-1) * (x d * u x))) = ∫ x, hf s (1/2) (update n d (n d+1)) x * u x :=
      (((pg_ibp one_half_pos (fun d => HP s (n d)) df du (dd d)).add ((show Dc (hf s (1/2) (update n d (n d+1))) from pg_dc one_half_pos _).mul du).hi).cg (fun x => by
        --> x : Space
        --> ⊢ pg (fun d => HP s (n d)) (1 / 2) x * pd d u x + pd d (pg (fun d => HP s (n d)) (1 / 2)) x * u x + hf s (1 / 2) (Function.update n d (n d + 1)) x * u x = …
        rw [← mul_assoc _ (θ x), e, hf_up, pg_pd, ← hf, hf_x s _ n d]; simp only [pg_up, HP]; simp; ring) (zero_add _)).e
    have b : Hn s (update n d (n d+1)) = 2*s*(n d+1)*Hn s n := by fin_cases d <;> simp [Hn, Fin.prod_univ_three, hn_s] <;> ring
    simp only [Function.comp, a, b, update_self]; push_cast; /-> ⊢ 2 * s * (↑(n d) + 1) * ((∫ (x : Space), hf s (1 / 2) (Function.update n d (n d + 1)) x * u x) ^ 2 / (2 * s * (↑(n d) + 1) * Hn s n)) = (∫ (x : Space), hf s (1 / 2) (Function.update n d (n d + 1)) x * u x) ^ 2 / Hn s n -/ field_simp
  have q (d x) : pd d (fun x => u x * u x) x = 2 * u x * pd d u x := by simp [pd, fderiv_fun_mul (df x) (df x)]; /-> ⊢ u x * (fderiv ℝ u x) (EuclideanSpace.single d 1) + u x * (fderiv ℝ u x) (EuclideanSpace.single d 1) = 2 * u x * (fderiv ℝ u x) (EuclideanSpace.single d 1) -/ ring
  refine ⟨_,((HI.su fun d => (dA d).sq.hi.sub ((pg_ibp (sub_pos.2 h1) (update (fun _ => 1) d X) (d := d) (df.fun_mul df) (du.mul du) (((du.cm 2).mul (dd d)).cg fun x => (q d x).symm)).cm (2*s-1))).sub ((dθ.mul du).sq.hi.cm (2*s*N))).cg (fun x => ?_) rfl,?_⟩
  --> x : Space
  --> ⊢ ∑ i, ((θ x * (pd i u x + (2 * s - 1) * (x.ofLp i * u x))) ^ 2 - (2 * s - 1) * (pg (Function.update (fun x => 1) i X) (1 - s) x * pd i (fun i => u i * u i) x + pd i (pg (Function.update (fun x => 1) i X) (1 - s)) x * (u x * u x))) - 2 * s * ↑N * (θ x * u x) ^ 2 = …
  · have : θ x^2 = gau (1-s) x := by rw [sq, gau_mul, add_halves]
    simp [q, pg_pd, pg_eq, Fin.sum_univ_three, Fin.prod_univ_three, mul_pow, this, EuclideanSpace.real_norm_sq_eq]; ring
  --> ⊢ 0 ≤ (∑ i, ((∫ (x : Space), (θ x * (pd i u x + (2 * s - 1) * (x.ofLp i * u x))) ^ 2) - (2 * s - 1) * 0) - 2 * s * ↑N * ∫ (x : Space), (θ x * u x) ^ 2) + …
  have := sum_le_hasSum S (fun n hn => ?_) ((hasSum_sum (s := univ) fun d _ => p1 d).sub (p0.mul_left (2*s*N)))
  --> this : ∑ i ∈ S, (∑ i_1, 2 * s * ↑(i i_1) * ((∫ (x : Space), hf s (1 / 2) i x * u x) ^ 2 / Hn s i) - 2 * s * ↑N * ((∫ (x : Space), hf s (1 / 2) i x * u x) ^ 2 / Hn s i)) ≤ (∑ i, ∫ (x : Space), (θ x * (pd i u x + (2 * s - 1) * (x.ofLp i * u x))) ^ 2) - 2 * s * ↑N * ∫ (x : Space), (θ x * u x) ^ 2
  · simp only [mul_zero, sub_zero]; grw [← this]; rw [← sum_add_distrib]
    --> ⊢ 0 ≤ ∑ x ∈ S, (∑ i, 2 * s * ↑(x i) * ((∫ (x_1 : Space), hf s (1 / 2) x x_1 * u x_1) ^ 2 / Hn s x) - 2 * s * ↑N * ((∫ (x_1 : Space), hf s (1 / 2) x x_1 * u x_1) ^ 2 / Hn s x) + 2 * s * (↑N - ↑(dg x)) / Hn s x * (∫ (x_1 : Space), hf s (1 / 2) x x_1 * u x_1) ^ 2)
    exact (sum_eq_zero fun n _ => by simp only [Fin.sum_univ_three, dg]; push_cast; ring).ge
  --> n : MI;  hn : n ∉ S
  --> ⊢ 0 ≤ ∑ i, 2 * s * ↑(n i) * (… / Hn s n) - 2 * s * ↑N * ((∫ (x : Space), hf s (1 / 2) n x * u x) ^ 2 / Hn s n)
  · rw [← sum_mul, ← mul_sum, sub_nonneg, Fin.sum_univ_three]; have := Hn_pos h n; gcongr; /-> this : 0 < Hn s n  ⊢ ↑N ≤ ↑(n 0) + ↑(n 1) + ↑(n 2) -/ exact_mod_cast hS n hn
end
end

noncomputable section -- Fock
open RealInnerProductSpace
structure CAR (ι V : Type) [DecidableEq ι] [NormedAddCommGroup V] [InnerProductSpace ℝ V] where
  b : ι → V →ₗ[ℝ] V
  c : ι → V →ₗ[ℝ] V
  adj : ∀ x u v, ⟪c x u, v⟫ = ⟪u, b x v⟫
  bc : ∀ x y v, b x (c y v) = kd x y • v - c y (b x v)
  bb : ∀ x y v, b x (b y v) = -b y (b x v)
lemma ex_car (n : ℕ) : ∃ (A : CAR (Fin n) (EuclideanSpace ℝ (Finset (Fin n)))) (Φ : _), ⟪Φ,Φ⟫ = 1 ∧ ∀ x, A.b x Φ = 0 := by
  let s (x : Fin n) (S : Finset (Fin n)) : ℝ := ∏ y ∈ S, if y < x then -1 else 1
  have s1 (x y S) (h : y ∉ S) : s x (insert y S) = (if y < x then -1 else 1) * s x S := prod_insert h
  have s2 (x S) : s x S * s x S = 1 := by rw [← prod_mul_distrib]; /-> ⊢ (∏ x_1 ∈ S, (if x_1 < x then -1 else 1) * if x_1 < x then -1 else 1) = 1 -/ exact prod_eq_one fun _ _ => by split_ifs <;> simp
  clear_value s
  refine ⟨⟨fun x => ⟨⟨fun v => .toLp 2 fun S => (if x ∈ S then 0 else s x S) * v (insert x S),?_⟩,?_⟩,fun x => ⟨⟨fun v => .toLp 2 fun S => (if x ∈ S then s x (S.erase x) else 0) * v (S.erase x),?_⟩,?_⟩,?_,?_,?_⟩,EuclideanSpace.single ∅ 1,by simp,fun x => by ext S; simp⟩
  --> x : Fin n
  --> ⊢ ∀ (x_1 y : EuclideanSpace ℝ (Finset (Fin n))), (WithLp.toLp 2 fun S => (if x ∈ S then 0 else s x S) * (x_1 + y).ofLp (insert x S)) = (WithLp.toLp 2 fun S => (if x ∈ S then 0 else s x S) * x_1.ofLp (insert x S)) + WithLp.toLp 2 fun S => (if x ∈ S then 0 else s x S) * y.ofLp (insert x S)
  iterate 4 (intros; ext; dsimp; ring)
  --> ⊢ ∀ (x : Fin n) (u v : EuclideanSpace ℝ (Finset (Fin n))), ⟪{ toFun := fun v => WithLp.toLp 2 fun S => (if x ∈ S then s x (S.erase x) else 0) * v.ofLp (S.erase x), map_add' := ⋯, map_smul' := ⋯ } u, v⟫ = ⟪u, { toFun := fun v => WithLp.toLp 2 fun S => (if x ∈ S then 0 else s x S) * v.ofLp (insert x S), map_add' := ⋯, map_smul' := ⋯ } v⟫
  · intro x u v; simp only [PiLp.inner_apply]
    --> x : Fin n;  u v : EuclideanSpace ℝ (Finset (Fin n))
    --> ⊢ ∑ i, ⟪(… u).ofLp i, v.ofLp i⟫ = ∑ i, ⟪u.ofLp i, (… v).ofLp i⟫
    have : Function.Involutive fun S : Finset (Fin n) => if x ∈ S then S.erase x else insert x S := fun S => by by_cases h : x ∈ S <;> simp [h]
    refine Fintype.sum_bijective _ this.bijective _ _ fun S => ?_
    --> S : Finset (Fin n)
    --> ⊢ ⟪… S, v.ofLp S⟫ = ⟪u.ofLp (if x ∈ S then S.erase x else insert x S), … (if x ∈ S then S.erase x else insert x S)⟫
    by_cases h : x ∈ S <;> simp [h]; /-> h : x ∈ S  ⊢ v.ofLp S * (s x (S.erase x) * u.ofLp (S.erase x)) = s x (S.erase x) * v.ofLp S * u.ofLp (S.erase x) -/ ring
  · intro x y v; ext S
    --> x y : Fin n;  v : EuclideanSpace ℝ (Finset (Fin n));  S : Finset (Fin n)  ⊢ (long)
    by_cases e : x = y
    --> e : x = y  ⊢ (long)
    · subst e; by_cases h : x ∈ S <;> simp [h, kd, ← mul_assoc, s2]
    --> e : ¬x = y  ⊢ (long)
    by_cases h : x ∈ S; /-> h : x ∈ S  ⊢ (long) -/ simp [h, kd, e]
    --> h : x ∉ S  ⊢ (long)
    by_cases k : y ∈ S; swap; /-> k : y ∉ S  ⊢ (long) -/ simp [h, k, kd, e, Ne.symm e]
    --> k : y ∈ S  ⊢ (long)
    have := s1 x y (S.erase y) (by simp); rw [insert_erase k] at this
    --> this : s x S = (if y < x then -1 else 1) * s x (S.erase y)  ⊢ (long)
    simp [h, k, kd, e, erase_insert_of_ne e, s1, this]; /-> ⊢ (if x < y then -if y < x then -(s x (S.erase y) * (s y (S.erase y) * v.ofLp (insert x (S.erase y)))) else s x (S.erase y) * (s y (S.erase y) * v.ofLp (insert x (S.erase y))) else if y < x then -(s x (S.erase y) * (s y (S.erase y) * v.ofLp (insert x (S.erase y)))) else s x (S.erase y) * (s y (S.erase y) * v.ofLp (insert x (S.erase y)))) = -(s y (S.erase y) * (s x (S.erase y) * v.ofLp (insert x (S.erase y)))) -/ split_ifs <;> first | ring1 | omega
  · intro x y v; ext S
    --> x y : Fin n;  v : EuclideanSpace ℝ (Finset (Fin n));  S : Finset (Fin n)  ⊢ (long)
    by_cases e : x = y; /-> e : x = y  ⊢ (long) -/ simp [e]
    --> e : ¬x = y  ⊢ (long)
    by_cases h : x ∈ S; simp [h]
    --> h : x ∉ S  ⊢ (long)
    by_cases k : y ∈ S; /-> k : y ∈ S  ⊢ (long) -/ simp [k]
    --> k : y ∉ S  ⊢ (long)
    simp [h, k, e, Ne.symm e, s1, insert_comm x y]; /-> ⊢ (if x < y then -(s x S * (s y S * v.ofLp (insert y (insert x S)))) else s x S * (s y S * v.ofLp (insert y (insert x S)))) = -if y < x then -(s y S * (s x S * v.ofLp (insert y (insert x S)))) else s y S * (s x S * v.ofLp (insert y (insert x S))) -/ split_ifs <;> first | ring1 | omega
structure A4 {ι} (t : ι → ι → ι → ι → ℝ) : Prop where
  s1 : ∀ a b c d, t a b c d = -t b a c d
  s2 : ∀ b c a d, t a b c d = -t a c b d
  s3 : ∀ c d a b, t a b c d = -t a b d c
namespace CAR
variable {ι V : Type} [Fintype ι] [DecidableEq ι] [NormedAddCommGroup V] [InnerProductSpace ℝ V] (A : CAR ι V)
lemma adj' (x u v) : ⟪u, A.c x v⟫ = ⟪A.b x u, v⟫ := by rw [real_inner_comm, A.adj, real_inner_comm]
lemma cc (x y v) : A.c x (A.c y v) = -A.c y (A.c x v) := ext_inner_right ℝ fun w => by simp [A.adj, A.bb x y]
def Ev (z : ι → ℝ) (m : ℝ) : Submodule ℝ V := Module.End.eigenspace (∑ x, z x • (A.c x ∘ₗ A.b x)) m
variable {A} {z : ι → ℝ} {m k : ℝ} {u v : V}
lemma ev : v ∈ A.Ev z m ↔ ∑ x, z x • A.c x (A.b x v) = m • v := by simp [Ev]
lemma evb (h : v ∈ A.Ev z m) (y) : A.b y v ∈ A.Ev z (m - z y) := by
  have := congrArg (A.b y) (ev.1 h)
  --> this : (A.b y) (∑ x, z x • (A.c x) ((A.b x) v)) = (A.b y) (m • v)
  simp [A.bc, A.bb y, sum_add_distrib, kd] at this
  --> this : z y • (A.b y) v + ∑ x, z x • (A.c x) ((A.b x) ((A.b y) v)) = m • (A.b y) v
  rw [ev, sub_smul, ← this]; /-> ⊢ ∑ x, z x • (A.c x) ((A.b x) ((A.b y) v)) = z y • (A.b y) v + ∑ x, z x • (A.c x) ((A.b x) ((A.b y) v)) - z y • (A.b y) v -/ abel
lemma evc (h : v ∈ A.Ev z m) (y) : A.c y v ∈ A.Ev z (m + z y) := by
  have := congrArg (A.c y) (ev.1 h)
  --> this : (A.c y) (∑ x, z x • (A.c x) ((A.b x) v)) = (A.c y) (m • v)
  simp at this
  --> this : ∑ x, z x • (A.c y) ((A.c x) ((A.b x) v)) = m • (A.c y) v
  rw [ev, add_smul, ← this]; simp [A.bc, A.cc _ y, sum_add_distrib, kd, apply_ite]; /-> ⊢ z y • (A.c y) v + ∑ x, z x • (A.c y) ((A.c x) ((A.b x) v)) = ∑ x, z x • (A.c y) ((A.c x) ((A.b x) v)) + z y • (A.c y) v -/ abel
lemma evi (h : v ∈ A.Ev z m) (u) : ∑ x, z x * ⟪A.b x u, A.b x v⟫ = m * ⟪u,v⟫ := by
  rw [← real_inner_smul_right, ← ev.1 h]; /-> ⊢ ∑ x, z x * ⟪(A.b x) u, (A.b x) v⟫ = ⟪u, ∑ x, z x • (A.c x) ((A.b x) v)⟫ -/ simp [inner_sum, real_inner_smul_right, adj']
lemma evo (h : u ∈ A.Ev z m) (g : v ∈ A.Ev z k) (n : m ≠ k) : ⟪u,v⟫ = 0 := by
  have a := evi h v; have b := evi g u
  --> a : ∑ x, z x * ⟪(A.b x) v, (A.b x) u⟫ = m * ⟪v, u⟫
  --> b : ∑ x, z x * ⟪(A.b x) u, (A.b x) v⟫ = k * ⟪u, v⟫
  simp only [real_inner_comm (A.b _ u), real_inner_comm u] at a
  --> a : ∑ x, z x * ⟪(A.b x) u, (A.b x) v⟫ = m * ⟪u, v⟫
  exact (mul_eq_mul_right_iff.1 (a.symm.trans b)).resolve_left n
variable (A)
def C1 (f : ι → ℝ) : V →ₗ[ℝ] V := ∑ a, f a • A.c a
def Lf (k : ℝ) (F : ι → V →ₗ[ℝ] V) : V →ₗ[ℝ] V := k⁻¹ • ∑ a, A.c a ∘ₗ F a
def C2 (f : ι → ι → ℝ) := A.Lf 2 fun a => A.C1 (f a)
def C3 (f : ι → ι → ι → ℝ) := A.Lf 3 fun a => A.C2 (f a)
def C4 (f : ι → ι → ι → ι → ℝ) := A.Lf 4 fun a => A.C3 (f a)
lemma bC1 (f x v) : A.b x (A.C1 f v) = f x • v - A.C1 f (A.b x v) := by simp [C1, A.bc, smul_sub, kd]
lemma bL (k F x v) : A.b x (A.Lf k F v) = k⁻¹ • (F x v - ∑ a, A.c a (A.b x (F a v))) := by simp [Lf, A.bc, kd]
lemma Lfa (k F v) : A.Lf k F v = k⁻¹ • ∑ a, A.c a (F a v) := by simp [Lf]
variable {t s : ι → ι → ι → ι → ℝ} (ht : A4 t) (hs : A4 s)
section
include ht
lemma bC2 (p q x v) : A.b x (A.C2 (t p q) v) = A.C1 (t p q x) v + A.C2 (t p q) (A.b x v) := by
  rw [C2, bL, Lfa]; simp only [bC1, ht.s3 _ x, map_sub, sum_sub_distrib]; simp [C1]; /-> ⊢ 2⁻¹ • (∑ x_1, t p q x x_1 • (A.c x_1) v - (-∑ x_1, t p q x x_1 • (A.c x_1) v - ∑ x_1, ∑ x_2, t p q x_1 x_2 • (A.c x_1) ((A.c x_2) ((A.b x) v)))) = ∑ x_1, t p q x x_1 • (A.c x_1) v + 2⁻¹ • ∑ x_1, ∑ x_2, t p q x_1 x_2 • (A.c x_1) ((A.c x_2) ((A.b x) v)) -/ module
lemma bC3 (p x v) : A.b x (A.C3 (t p) v) = A.C2 (t p x) v - A.C3 (t p) (A.b x v) := by
  have this (a) : A.C1 (t p a x) v = -A.C1 (t p x a) v := by simp [C1, ht.s2 a x]
  rw [C3, bL, Lfa]; simp only [A.bC2 ht, this, map_add, map_neg, sum_add_distrib, sum_neg_distrib]; rw [C2, Lfa]; /-> ⊢ 3⁻¹ • (2⁻¹ • ∑ a, (A.c a) ((A.C1 (t p x a)) v) - (-∑ x_1, (A.c x_1) ((A.C1 (t p x x_1)) v) + ∑ x_1, (A.c x_1) ((A.C2 (t p x_1)) ((A.b x) v)))) = 2⁻¹ • ∑ a, (A.c a) ((A.C1 (t p x a)) v) - 3⁻¹ • ∑ x_1, (A.c x_1) ((A.C2 (t p x_1)) ((A.b x) v)) -/ module
lemma bC4 (x v) : A.b x (A.C4 t v) = A.C3 (t x) v + A.C4 t (A.b x v) := by
  have this (a) : A.C2 (t a x) v = -A.C2 (t x a) v := by simp [C2, Lfa, C1, ht.s1 a x]
  rw [C4, bL, Lfa]; simp only [A.bC3 ht, this, map_sub, map_neg, sum_sub_distrib, sum_neg_distrib]; rw [C3, Lfa]; /-> ⊢ 4⁻¹ • (3⁻¹ • ∑ a, (A.c a) ((A.C2 (t x a)) v) - (-∑ x_1, (A.c x_1) ((A.C2 (t x x_1)) v) - ∑ x_1, (A.c x_1) ((A.C3 (t x_1)) ((A.b x) v)))) = 3⁻¹ • ∑ a, (A.c a) ((A.C2 (t x a)) v) + 4⁻¹ • ∑ x_1, (A.c x_1) ((A.C3 (t x_1)) ((A.b x) v)) -/ module
end
lemma iC1 (f u v) : ⟪A.C1 f u, v⟫ = ∑ a, f a * ⟪u, A.b a v⟫ := by simp [C1, sum_inner, real_inner_smul_left, A.adj]
lemma iC2 (f u v) : ⟪A.C2 f u, v⟫ = (∑ a, ∑ b, f a b * ⟪u, A.b b (A.b a v)⟫)/2 := by simp only [C2, Lfa, sum_inner, real_inner_smul_left, A.adj, iC1]; /-> ⊢ 2⁻¹ * ∑ x, ∑ a, f x a * ⟪u, (A.b a) ((A.b x) v)⟫ = (∑ x, ∑ a, f x a * ⟪u, (A.b a) ((A.b x) v)⟫) / 2 -/ ring
lemma iC3 (f u v) : ⟪A.C3 f u, v⟫ = (∑ a, ∑ b, ∑ c, f a b c * ⟪u, A.b c (A.b b (A.b a v))⟫)/6 := by simp only [C3, Lfa, sum_inner, real_inner_smul_left, A.adj, iC2, ← sum_div]; /-> ⊢ 3⁻¹ * ((∑ i, ∑ a, ∑ b, f i a b * ⟪u, (A.b b) ((A.b a) ((A.b i) v))⟫) / 2) = (∑ i, ∑ a, ∑ b, f i a b * ⟪u, (A.b b) ((A.b a) ((A.b i) v))⟫) / 6 -/ ring
lemma iC4 (f u v) : ⟪A.C4 f u, v⟫ = (∑ a, ∑ b, ∑ c, ∑ d, f a b c d * ⟪u, A.b d (A.b c (A.b b (A.b a v)))⟫)/24 := by simp only [C4, Lfa, sum_inner, real_inner_smul_left, A.adj, iC3, ← sum_div]; /-> ⊢ 4⁻¹ * ((∑ i, ∑ a, ∑ b, ∑ c, f i a b c * ⟪u, (A.b c) ((A.b b) ((A.b a) ((A.b i) v)))⟫) / 6) = (∑ i, ∑ a, ∑ b, ∑ c, f i a b c * ⟪u, (A.b c) ((A.b b) ((A.b a) ((A.b i) v)))⟫) / 24 -/ ring
lemma evC (h : v ∈ A.Ev z m) (g : ∀ a b c d, t a b c d ≠ 0 → m + z d + z c + z b + z a = k) : A.C4 t v ∈ A.Ev z k := by
  simp only [C4, C3, C2, C1, Lfa, map_sum, map_smul, LinearMap.sum_apply, LinearMap.smul_apply]
  --> ⊢ 4⁻¹ • ∑ x, 3⁻¹ • ∑ x_1, 2⁻¹ • ∑ x_2, ∑ x_3, t x x_1 x_2 x_3 • (A.c x) ((A.c x_1) ((A.c x_2) ((A.c x_3) v))) ∈ A.Ev z k
  refine Submodule.smul_mem _ _ (sum_mem fun a _ => Submodule.smul_mem _ _ (sum_mem fun b _ => Submodule.smul_mem _ _ (sum_mem fun c _ => sum_mem fun d _ => ?_)))
  --> a : ι;  x✝³ : a ∈ univ;  b : ι;  x✝² : b ∈ univ;  c : ι;  x✝¹ : c ∈ univ;  d : ι;  x✝ : d ∈ univ
  --> ⊢ t a b c d • (A.c a) ((A.c b) ((A.c c) ((A.c d) v))) ∈ A.Ev z k
  by_cases e : t a b c d = 0; /-> e : t a b c d = 0 -/ simp [e]
  --> e : ¬t a b c d = 0
  exact Submodule.smul_mem _ _ (g a b c d e ▸ evc (evc (evc (evc h d) c) b) a)
lemma C43 (f v) : A.C4 t (A.C3 f v) = A.C3 f (A.C4 t v)  := by
  have this (x v) : A.C4 t (A.c x v) = A.c x (A.C4 t v) := by simp [C4, C3, C2, C1, Lfa, A.cc _ x]
  simp [C3, C2, C1, Lfa, this]
end CAR
section
variable {ι : Type} [Fintype ι] {t s : ι → ι → ι → ι → ℝ}
def wS (t s : ι → ι → ι → ι → ℝ) (a b c d : ι) := ∑ e, ∑ f, t a b e f * s c d e f
def wg (t s : ι → ι → ι → ι → ℝ) (x y : ι) := ∑ b, wS t s x b y b
def wn (t s : ι → ι → ι → ι → ℝ) := ∑ x, wg t s x x
def wT (t s : ι → ι → ι → ι → ℝ) (a b c d : ι) := ∑ e, t a b c e * wg t s d e
def wZ1 (t s : ι → ι → ι → ι → ℝ) (a b c d : ι) := t a b c d * wn t s/24 - wT t s a b c d/6 + wT t s a b d c/6 + wS t (wS t s) a b c d/4
def wZ2 (t s : ι → ι → ι → ι → ℝ) (a b c d : ι) := wT t s b c d a/6 - wT t s a c d b/6 - wS t (wS t s) a c b d/4 + wS t (wS t s) a d b c/4
def wV (t : ι → ι → ι → ι → ℝ) (x y z w : ι) := wg t t x z * wg t t y w/36 - (∑ c, ∑ d, wS t t x c z d * wS t t y d w c)/4
def wR (t : ι → ι → ι → ι → ℝ) (a b c d : ι) := (wS t (wZ1 t t) a b c d + wS t (wZ2 t t) a b c d + wS t (wZ2 t t) c d a b)/2 + wV t a b c d - wV t a b d c
def Al3 (f : ι → ι → ι → ℝ) (a b c : ι) := f a b c - f a c b - (f b a c - f b c a) + (f c a b - f c b a)
lemma A4.al3 (h : A4 t) (x) (f) : ∑ a, ∑ b, ∑ c, t x a b c * Al3 f a b c = 6 * ∑ a, ∑ b, ∑ c, t x a b c * f a b c := by
  have e1 (f : ι → ι → ι → ℝ) : ∑ a, ∑ b, ∑ c, t x a b c * f b a c = -∑ a, ∑ b, ∑ c, t x a b c * f a b c := by
    rw [sum_comm]; simp only [← sum_neg_distrib]; sc; rw [h.s2]; /-> x✝⁴ : x✝⁵ ∈ univ;  x✝² : x✝³ ∈ univ;  x✝ : x✝¹ ∈ univ  ⊢ -t x x✝⁵ x✝³ x✝¹ * f x✝⁵ x✝³ x✝¹ = -(t x x✝⁵ x✝³ x✝¹ * f x✝⁵ x✝³ x✝¹) -/ ring
  have e2 (f : ι → ι → ι → ℝ) : ∑ a, ∑ b, ∑ c, t x a b c * f a c b = -∑ a, ∑ b, ∑ c, t x a b c * f a b c := by
    simp only [← sum_neg_distrib]; refine sum_congr rfl fun _ _ => ?_; rw [sum_comm]; sc; rw [h.s3]; ring
  simp only [Al3, mul_sub, mul_add, sum_add_distrib, sum_sub_distrib]
  --> ⊢ ∑ x_1, ∑ x_2, ∑ x_3, t x x_1 x_2 x_3 * f x_1 x_2 x_3 - ∑ x_1, ∑ x_2, ∑ x_3, t x x_1 x_2 x_3 * f x_1 x_3 x_2 - (∑ x_1, ∑ x_2, ∑ x_3, t x x_1 x_2 x_3 * f x_2 x_1 x_3 - ∑ x_1, ∑ x_2, ∑ x_3, t x x_1 x_2 x_3 * f x_2 x_3 x_1) + (∑ x_1, ∑ x_2, ∑ x_3, t x x_1 x_2 x_3 * f x_3 x_1 x_2 - ∑ x_1, ∑ x_2, ∑ x_3, t x x_1 x_2 x_3 * f x_3 x_2 x_1) = …
  linarith [e1 f, e2 f, e1 fun a b c => f a c b, e2 fun a b c => f b a c, e2 fun a b c => f b c a]
lemma A4.al4 (h : A4 t) (f : ι → ι → ι → ι → ℝ) : (∑ a, ∑ b, ∑ c, ∑ d, t a b c d * Al3 (fun b c d => f a b c d - f b a c d + f b c a d - f b c d a) b c d)/24 = ∑ a, ∑ b, ∑ c, ∑ d, t a b c d * f a b c d := by
  have e1 (f : ι → ι → ι → ι → ℝ) : ∑ a, ∑ b, ∑ c, ∑ d, t a b c d * f b a c d = -∑ a, ∑ b, ∑ c, ∑ d, t a b c d * f a b c d := by
    rw [sum_comm]; simp only [← sum_neg_distrib]; sc; rw [h.s1]; /-> x✝⁷ : ι;  x✝⁶ : x✝⁷ ∈ univ;  x✝⁵ : ι;  x✝⁴ : x✝⁵ ∈ univ;  x✝³ : ι;  x✝² : x✝³ ∈ univ;  x✝¹ : ι;  x✝ : x✝¹ ∈ univ  ⊢ -t x✝⁷ x✝⁵ x✝³ x✝¹ * f x✝⁷ x✝⁵ x✝³ x✝¹ = -(t x✝⁷ x✝⁵ x✝³ x✝¹ * f x✝⁷ x✝⁵ x✝³ x✝¹) -/ ring
  have e2 : ∑ a, ∑ b, ∑ c, ∑ d, t a b c d * f b c a d = ∑ a, ∑ b, ∑ c, ∑ d, t a b c d * f a b c d := by
    rw [← sc3]; sc; rw [h.s1, h.s2]; /-> x✝⁷ : ι;  x✝⁶ : x✝⁷ ∈ univ;  x✝⁵ : ι;  x✝⁴ : x✝⁵ ∈ univ;  x✝³ : ι;  x✝² : x✝³ ∈ univ;  x✝¹ : ι;  x✝ : x✝¹ ∈ univ  ⊢ - -t x✝⁷ x✝⁵ x✝³ x✝¹ * f x✝⁷ x✝⁵ x✝³ x✝¹ = t x✝⁷ x✝⁵ x✝³ x✝¹ * f x✝⁷ x✝⁵ x✝³ x✝¹ -/ ring
  have e3 : ∑ a, ∑ b, ∑ c, ∑ d, t a b c d * f b c d a = -∑ a, ∑ b, ∑ c, ∑ d, t a b c d * f a b c d := by
    rw [sum_comm]; simp only [← sum_neg_distrib]; refine sum_congr rfl fun _ _ => ?_; rw [← sc3]; sc; rw [h.s1, h.s2, h.s3]; /-> x✝⁷ : ι;  x✝⁶ : x✝⁷ ∈ univ;  x✝⁵ : ι;  x✝⁴ : x✝⁵ ∈ univ;  x✝³ : ι;  x✝² : x✝³ ∈ univ;  x✝¹ : ι;  x✝ : x✝¹ ∈ univ  ⊢ - - -t x✝⁷ x✝⁵ x✝³ x✝¹ * f x✝⁷ x✝⁵ x✝³ x✝¹ = -(t x✝⁷ x✝⁵ x✝³ x✝¹ * f x✝⁷ x✝⁵ x✝³ x✝¹) -/ ring
  simp only [h.al3, ← mul_sum, mul_sub, mul_add, sum_add_distrib, sum_sub_distrib]; /-> ⊢ (6 * ∑ i, ∑ x, ∑ x_1, ∑ x_2, t i x x_1 x_2 * f i x x_1 x_2 - 6 * ∑ i, ∑ x, ∑ x_1, ∑ x_2, t i x x_1 x_2 * f x i x_1 x_2 + 6 * ∑ i, ∑ x, ∑ x_1, ∑ x_2, t i x x_1 x_2 * f x x_1 i x_2 - 6 * ∑ i, ∑ x, ∑ x_1, ∑ x_2, t i x x_1 x_2 * f x x_1 x_2 i) / 24 = … -/ linarith [e1 f]
lemma wn_e (k : ℝ) : ∑ a, ∑ b, ∑ c, ∑ d, s a b c d * (k * t a b c d) = k * wn t s := by simp only [wn, wg, wS, mul_sum]; /-> ⊢ ∑ a, ∑ b, ∑ c, ∑ d, s a b c d * (k * t a b c d) = ∑ x, ∑ x_1, ∑ x_2, ∑ i, k * (t x x_1 x_2 i * s x x_1 x_2 i) -/ scr
lemma wT_e (x y z w) : ∑ a, ∑ b, ∑ c, ∑ d, s a b c d * (t x y z a * t w b c d) = wT t s x y z w := by simp only [wT, wg, wS, mul_sum]; /-> ⊢ … = ∑ e, ∑ x_1, ∑ x_2, ∑ i, t x y z e * (t w x_1 x_2 i * s e x_1 x_2 i) -/ scr
lemma wU_e (x y z w) : ∑ a, ∑ b, ∑ c, ∑ d, s a b c d * (t x y a b * t z w c d) = wS t (wS t s) x y z w := by simp only [wS, mul_sum]; /-> ⊢ … = ∑ x_1, ∑ f, ∑ x_2, ∑ i, t x y x_1 f * (t z w x_2 i * s x_1 f x_2 i) -/ scr
end
open Lean in
macro "srt" h:ident "[" vs:ident,* "]" : tactic => do
  let v := vs.getElems
  let mut l : Array (TSyntax ``Lean.Parser.Tactic.simpLemma) := #[]
  for i in [:v.size] do
    for j in [:i] do
      for n in [``A4.s1, ``A4.s2, ``A4.s3] do
        l := l.push (← `(Lean.Parser.Tactic.simpLemma| $(mkIdent n):ident $h $(v[i]!) $(v[j]!)))
  `(tactic| simp only [neg_neg, $l,*])
namespace CAR
variable {ι V : Type} [Fintype ι] [DecidableEq ι] [NormedAddCommGroup V] [InnerProductSpace ℝ V] (A : CAR ι V)
  {t s : ι → ι → ι → ι → ℝ} (ht : A4 t) (hs : A4 s) {Φ : V} (no : ⟪Φ,Φ⟫ = 1) (va : ∀ x, A.b x Φ = 0)
macro "wick" A:term:max ht:term:max va:term:max no:term:max : tactic => `(tactic| simp only [bC4 $A $ht, bC3 $A $ht, bC2 $A $ht, bC1, $va:term, $no:term, map_add, map_sub, map_neg, map_smul, map_zero, add_zero, zero_add, sub_zero, zero_sub, smul_zero, neg_zero, inner_add_right, inner_sub_right, inner_neg_right, real_inner_smul_right, mul_one])
def P2 (t : ι → ι → ι → ι → ℝ) (Φ : V) := (1/2:ℝ) • A.C4 t (A.C4 t Φ)
include ht va
lemma bP (x) : A.b x (A.P2 t Φ) = A.C3 (t x) (A.C4 t Φ) := by
  simp only [P2, map_smul, A.bC4 ht, va, map_zero, add_zero, A.C43]; /-> ⊢ (1 / 2) • ((A.C3 (t x)) ((A.C4 t) Φ) + (A.C3 (t x)) ((A.C4 t) Φ)) = (A.C3 (t x)) ((A.C4 t) Φ) -/ module
lemma bbP (x y) : A.b y (A.b x (A.P2 t Φ)) = A.C2 (t x y) (A.C4 t Φ) - A.C3 (t x) (A.C3 (t y) Φ) := by
  simp [A.bP ht va, A.bC3 ht, A.bC4 ht, va]
include no hs
lemma Z1 (x y z w) : ⟪A.C4 s Φ, A.b w (A.b z (A.C2 (t x y) (A.C4 t Φ)))⟫ = wZ1 t s x y z w := by
  refine Eq.trans ?_ ((hs.al4 fun a b c d => t x y z w * t a b c d/24 - t x y z a * t w b c d/6 + t x y w a * t z b c d/6 + t x y a b * t z w c d/4).trans ?_)
  · rw [iC4]; congr 1; refine sum_congr rfl fun a _ => sum_congr rfl fun b _ => sum_congr rfl fun c _ => sum_congr rfl fun d _ => congrArg _ ?_
    --> a : ι;  x✝³ : a ∈ univ;  b : ι;  x✝² : b ∈ univ;  c : ι;  x✝¹ : c ∈ univ;  d : ι;  x✝ : d ∈ univ
    --> ⊢ (long)
    wick A ht va no; unfold Al3; srt ht [x,y,z,w,a,b,c,d]; ring
  --> ⊢ ∑ a, ∑ b, ∑ c, ∑ d, s a b c d * (t x y z w * t a b c d / 24 - t x y z a * t w b c d / 6 + t x y w a * t z b c d / 6 + t x y a b * t z w c d / 4) = wZ1 t s x y z w
  · simp only [mul_add, mul_sub, ← mul_div_assoc, sum_add_distrib, sum_sub_distrib, ← sum_div, wn_e, wT_e, wU_e, wZ1]
lemma Z2 (x y z w) : ⟪A.C4 s Φ, A.b w (A.b z (A.C3 (t x) (A.C3 (t y) Φ)))⟫ = -wZ2 t s x y z w := by
  refine Eq.trans ?_ ((hs.al4 fun a b c d => t x z w a * t y b c d/6 - t y z w a * t x b c d/6 + t x z a b * t y w c d/4 - t x w a b * t y z c d/4).trans ?_)
  · rw [iC4]; congr 1; refine sum_congr rfl fun a _ => sum_congr rfl fun b _ => sum_congr rfl fun c _ => sum_congr rfl fun d _ => congrArg _ ?_
    --> a : ι;  x✝³ : a ∈ univ;  b : ι;  x✝² : b ∈ univ;  c : ι;  x✝¹ : c ∈ univ;  d : ι;  x✝ : d ∈ univ
    --> ⊢ (long)
    wick A ht va no; unfold Al3; srt ht [x,y,z,w,a,b,c,d]; ring
  --> ⊢ ∑ a, ∑ b, ∑ c, ∑ d, s a b c d * (t x z w a * t y b c d / 6 - t y z w a * t x b c d / 6 + t x z a b * t y w c d / 4 - t x w a b * t y z c d / 4) = -wZ2 t s x y z w
  · simp only [mul_add, mul_sub, ← mul_div_assoc, sum_add_distrib, sum_sub_distrib, ← sum_div, wT_e, wU_e, wZ2]; /-> ⊢ wT t s x z w y / 6 - wT t s y z w x / 6 + wS t (wS t s) x z y w / 4 - wS t (wS t s) x w y z / 4 = -(wT t s y z w x / 6 - wT t s x z w y / 6 - wS t (wS t s) x z y w / 4 + wS t (wS t s) x w y z / 4) -/ ring
omit hs
lemma O3 (x y z w) : ⟪A.C3 (t x) (A.C3 (t y) Φ), A.C3 (t z) (A.C3 (t w) Φ)⟫ = wV t x y z w - wV t x y w z := by
  have h (a b c) : ⟪A.C3 (t y) Φ, A.b c (A.b b (A.b a (A.C3 (t z) (A.C3 (t w) Φ))))⟫ = Al3 (fun a b c => ∑ d, ∑ e, ∑ f, t y d e f * ((t z a b c * t w d e f/36 - t z d b c * t w a e f/4) - (t w a b c * t z d e f/36 - t w d b c * t z a e f/4))) a b c := by
    simp only [Al3, ← sum_sub_distrib, ← sum_add_distrib, ← mul_sub, ← mul_add]
    rw [iC3, div_eq_iff (by norm_num), mul_comm, ← ht.al3]
    refine sum_congr rfl fun d _ => sum_congr rfl fun e _ => sum_congr rfl fun f _ => congrArg _ ?_
    --> d : ι;  x✝² : d ∈ univ;  e : ι;  x✝¹ : e ∈ univ;  f : ι;  x✝ : f ∈ univ  ⊢ (long)
    wick A ht va no; unfold Al3; srt ht [z,w,a,b,c,d,e,f]; ring
  have e1 (z w) : ∑ a, ∑ b, ∑ c, t x a b c * ∑ d, ∑ e, ∑ f, t y d e f * (t z a b c * t w d e f) = wg t t x z * wg t t y w := by
    simp only [wg, wS, sum_mul]; simp only [mul_sum]; /-> ⊢ ∑ x_1, ∑ x_2, ∑ x_3, ∑ x_4, ∑ x_5, ∑ i, t x x_1 x_2 x_3 * (t y x_4 x_5 i * (t z x_1 x_2 x_3 * t w x_4 x_5 i)) = ∑ x_1, ∑ x_2, ∑ x_3, ∑ x_4, ∑ x_5, ∑ i, t x x_1 x_2 x_3 * t z x_1 x_2 x_3 * (t y x_4 x_5 i * t w x_4 x_5 i) -/ scr
  have e2 (z w) : ∑ a, ∑ b, ∑ c, t x a b c * ∑ d, ∑ e, ∑ f, t y d e f * (t z d b c * t w a e f) = ∑ c, ∑ d, wS t t x c z d * wS t t y d w c := by
    simp only [wS, sum_mul]; simp only [mul_sum]; refine sum_congr rfl fun _ _ => ?_; rw [sc3]; /-> x✝ : x✝¹ ∈ univ  ⊢ ∑ k, ∑ i, ∑ j, ∑ x_1, ∑ i_1, t x x✝¹ i j * (t y k x_1 i_1 * (t z k i j * t w x✝¹ x_1 i_1)) = ∑ x_1, ∑ x_2, ∑ x_3, ∑ x_4, ∑ i, t x x✝¹ x_2 x_3 * t z x_1 x_2 x_3 * (t y x_1 x_4 i * t w x✝¹ x_4 i) -/ scr
  rw [iC3]; simp only [h, ht.al3]
  --> ⊢ (6 * ∑ a, ∑ b, ∑ c, t x a b c * ∑ d, ∑ e, ∑ f, t y d e f * (t z a b c * t w d e f / 36 - t z d b c * t w a e f / 4 - (t w a b c * t z d e f / 36 - t w d b c * t z a e f / 4))) / 6 = wV t x y z w - wV t x y w z
  simp only [mul_sub, ← mul_div_assoc, sum_sub_distrib, ← sum_div, e1, e2, wV]; /-> ⊢ (6 * (wg t t x z * wg t t y w) / 36 - (6 * ∑ c, ∑ d, wS t t x c z d * wS t t y d w c) / 4 - (6 * (wg t t x w * wg t t y z) / 36 - (6 * ∑ c, ∑ d, wS t t x c w d * wS t t y d z c) / 4)) / 6 = wg t t x z * wg t t y w / 36 - (∑ c, ∑ d, wS t t x c z d * wS t t y d w c) / 4 - (wg t t x w * wg t t y z / 36 - (∑ c, ∑ d, wS t t x c w d * wS t t y d z c) / 4) -/ ring
lemma R2 (x y z w) : ⟪A.b y (A.b x (A.P2 t Φ)), A.b w (A.b z (A.P2 t Φ))⟫ = wR t x y z w := by
  simp only [A.bbP ht va, inner_sub_left, inner_sub_right, A.O3 ht no va]
  --> ⊢ ⟪(A.C2 (t x y)) ((A.C4 t) Φ), (A.C2 (t z w)) ((A.C4 t) Φ)⟫ - ⟪(A.C3 (t x)) ((A.C3 (t y)) Φ), (A.C2 (t z w)) ((A.C4 t) Φ)⟫ - (⟪(A.C2 (t x y)) ((A.C4 t) Φ), (A.C3 (t z)) ((A.C3 (t w)) Φ)⟫ - (wV t x y z w - wV t x y w z)) = wR t x y z w
  rw [real_inner_comm (A.C2 _ _) (A.C3 _ _)]
  --> ⊢ … - ⟪(A.C2 (t z w)) ((A.C4 t) Φ), (A.C3 (t x)) ((A.C3 (t y)) Φ)⟫ - … = wR t x y z w
  simp only [iC2, A.Z1 ht ht no va, A.Z2 ht ht no va, mul_neg, sum_neg_distrib, wR, wS]; /-> ⊢ (∑ x_1, ∑ x_2, t x y x_1 x_2 * wZ1 t t z w x_1 x_2) / 2 - (-∑ x_1, ∑ x_2, t z w x_1 x_2 * wZ2 t t x y x_1 x_2) / 2 - ((-∑ x_1, ∑ x_2, t x y x_1 x_2 * wZ2 t t z w x_1 x_2) / 2 - (wV t x y z w - wV t x y w z)) = (∑ x_1, ∑ x_2, t x y x_1 x_2 * wZ1 t t z w x_1 x_2 + ∑ e, ∑ f, t x y e f * wZ2 t t z w e f + ∑ e, ∑ f, t z w e f * wZ2 t t x y e f) / 2 + wV t x y z w - wV t x y w z -/ ring
omit ht no va
def oc (o : ι → Prop) [DecidablePred o] (p q : ι) : ℝ := if p = q ∧ o p then 1 else 0
def ph (o : ι → Prop) [DecidablePred o] : CAR ι V where
  b x := if o x then A.c x else A.b x
  c x := if o x then A.b x else A.c x
  adj x u v := by split_ifs; rw [adj']; /-> h✝ : ¬o x  ⊢ ⟪(A.c x) u, v⟫ = ⟪u, (A.b x) v⟫ -/ rw [adj]
  bc x y v := by
    --> ⊢ (if o x then A.c x else A.b x) ((if o y then A.b y else A.c y) v) = kd x y • v - (if o y then A.b y else A.c y) ((if o x then A.c x else A.b x) v)
    split_ifs
    --> h✝¹ : o x;  h✝ : o y  ⊢ (A.c x) ((A.b y) v) = kd x y • v - (A.b y) ((A.c x) v)
    · simp [A.bc, kd_comm y]
    --> h✝¹ : o x;  h✝ : ¬o y  ⊢ (A.c x) ((A.c y) v) = kd x y • v - (A.c y) ((A.c x) v)
    · simp [A.cc x y, kd, show x ≠ y by grind]
    --> h✝¹ : ¬o x;  h✝ : o y  ⊢ (A.b x) ((A.b y) v) = kd x y • v - (A.b y) ((A.b x) v)
    · simp [A.bb x y, kd, show x ≠ y by grind]
    --> h✝¹ : ¬o x;  h✝ : ¬o y  ⊢ (A.b x) ((A.c y) v) = kd x y • v - (A.c y) ((A.b x) v)
    · exact A.bc ..
  bb x y v := by
    --> ⊢ (if o x then A.c x else A.b x) ((if o y then A.c y else A.b y) v) = -(if o y then A.c y else A.b y) ((if o x then A.c x else A.b x) v)
    split_ifs
    --> h✝¹ : o x;  h✝ : o y  ⊢ (A.c x) ((A.c y) v) = -(A.c y) ((A.c x) v)
    · exact A.cc ..
    --> h✝¹ : o x;  h✝ : ¬o y  ⊢ (A.c x) ((A.b y) v) = -(A.b y) ((A.c x) v)
    · simp [A.bc, kd, show y ≠ x by grind]
    --> h✝¹ : ¬o x;  h✝ : o y  ⊢ (A.b x) ((A.c y) v) = -(A.c y) ((A.b x) v)
    · simp [A.bc, kd, show x ≠ y by grind]
    --> h✝¹ : ¬o x;  h✝ : ¬o y  ⊢ (A.b x) ((A.b y) v) = -(A.b y) ((A.b x) v)
    · exact A.bb ..
lemma ph_ev (o : ι → Prop) [DecidablePred o] {z : ι → ℝ} {v} (h : v ∈ A.Ev (fun x => if o x then -z x else z x) 0) : v ∈ (A.ph o).Ev z (∑ x, if o x then z x else 0) := by
  rw [ev] at h ⊢; rw [zero_smul] at h; rw [← sub_eq_zero, ← h, sum_smul, ← sum_sub_distrib]; sc
  --> h : ∑ x, (if o x then -z x else z x) • (A.c x) ((A.b x) v) = 0;  x✝¹ : ι;  x✝ : x✝¹ ∈ univ
  --> ⊢ z x✝¹ • ((A.ph o).c x✝¹) (((A.ph o).b x✝¹) v) - (if o x✝¹ then z x✝¹ else 0) • v = (if o x✝¹ then -z x✝¹ else z x✝¹) • (A.c x✝¹) ((A.b x✝¹) v)
  simp only [ph]; /-> ⊢ z x✝¹ • (if o x✝¹ then A.b x✝¹ else A.c x✝¹) ((if o x✝¹ then A.c x✝¹ else A.b x✝¹) v) - (if o x✝¹ then z x✝¹ else 0) • v = … -/ split_ifs <;> simp [A.bc, kd, smul_sub]
lemma trial (hs : A4 s) (ht : A4 t) (no : ⟪Φ,Φ⟫ = 1) (va : ∀ x, A.b x Φ = 0) {Ψ} (e : Ψ = Φ + A.C4 s Φ + A.P2 t Φ) :
    ⟪Ψ,Ψ⟫ = 1 + wn s s/24 + (∑ x, (∑ b, wR t x b x b)/7)/8 ∧
    (∀ x y, ⟪A.b x Ψ, A.b y Ψ⟫ = wg s s x y/6 + (∑ b, wR t x b y b)/7) ∧
    (∀ x y z w, ⟪A.b y (A.b x Ψ), A.b w (A.b z Ψ)⟫ = wS s s x y z w/2 + wR t x y z w) ∧
    (∀ x y z w, ⟪Ψ, A.b w (A.b z (A.b y (A.b x Ψ)))⟫ = s x y z w + (wZ1 t s x y z w + wZ2 t s x y z w)) ∧
    (∀ x y, ⟪Ψ, A.b y (A.b x Ψ)⟫ = 0) ∧ (∀ x y z w, ⟪A.b w Ψ, A.b z (A.b y (A.b x Ψ))⟫ = 0) := by
  have g0 : Φ ∈ A.Ev (fun _ => 1) 0 := by simp [ev, va]
  --> g0 : Φ ∈ A.Ev (fun x => 1) 0
  have g4 (s) : A.C4 s Φ ∈ A.Ev (fun _ => 1) 4 := A.evC g0 (by norm_num)
  --> g4 : ∀ (s : ι → ι → ι → ι → ℝ), (A.C4 s) Φ ∈ A.Ev (fun x => 1) 4
  have g8 : A.P2 t Φ ∈ A.Ev (fun _ => 1) 8 := Submodule.smul_mem _ _ (A.evC (g4 t) (by norm_num))
  --> g8 : A.P2 t Φ ∈ A.Ev (fun x => 1) 8
  replace g4 := g4 s
  --> g4 : (A.C4 s) Φ ∈ A.Ev (fun x => 1) 4
  have r8 := A.R2 ht no va
  --> r8 : ∀ (x y z w : ι), ⟪(A.b y) ((A.b x) (A.P2 t Φ)), (A.b w) ((A.b z) (A.P2 t Φ))⟫ = wR t x y z w
  have r4 (x y z w) : ⟪A.b y (A.b x (A.C4 s Φ)), A.b w (A.b z (A.C4 s Φ))⟫ = wS s s x y z w/2 := by
    wick A hs va no; rw [iC2]; wick A hs va no; /-> ⊢ (∑ x_1, ∑ x_2, s x y x_1 x_2 * s z w x_1 x_2) / 2 = wS s s x y z w / 2 -/ rfl
  have p8 (x y) : ⟪A.b x (A.P2 t Φ), A.b y (A.P2 t Φ)⟫ = (∑ b, wR t x b y b)/7 := by
    have := evi (evb g8 y) (A.b x (A.P2 t Φ)); simp only [r8, one_mul] at this; /-> this : ∑ x_1, wR t x x_1 y x_1 = (8 - 1) * ⟪(A.b x) (A.P2 t Φ), (A.b y) (A.P2 t Φ)⟫ -/ linarith
  have p4 (x y) : ⟪A.b x (A.C4 s Φ), A.b y (A.C4 s Φ)⟫ = wg s s x y/6 := by
    have := evi (evb g4 y) (A.b x (A.C4 s Φ)); simp only [r4, one_mul, ← sum_div] at this; unfold wg; /-> this : (∑ i, wS s s x i y i) / 2 = (4 - 1) * ⟪(A.b x) ((A.C4 s) Φ), (A.b y) ((A.C4 s) Φ)⟫  ⊢ ⟪(A.b x) ((A.C4 s) Φ), (A.b y) ((A.C4 s) Φ)⟫ = (∑ b, wS s s x b y b) / 6 -/ linarith
  have n8 := evi g8 (A.P2 t Φ); have n4 := evi g4 (A.C4 s Φ)
  --> n8 : ∑ x, 1 * ⟪(A.b x) (A.P2 t Φ), (A.b x) (A.P2 t Φ)⟫ = 8 * ⟪A.P2 t Φ, A.P2 t Φ⟫
  --> n4 : ∑ x, 1 * ⟪(A.b x) ((A.C4 s) Φ), (A.b x) ((A.C4 s) Φ)⟫ = 4 * ⟪(A.C4 s) Φ, (A.C4 s) Φ⟫
  simp only [p8, one_mul] at n8; simp only [p4, one_mul, ← sum_div] at n4
  --> n8 : ∑ x, (∑ b, wR t x b x b) / 7 = 8 * ⟪A.P2 t Φ, A.P2 t Φ⟫
  --> n4 : (∑ i, wg s s i i) / 6 = 4 * ⟪(A.C4 s) Φ, (A.C4 s) Φ⟫
  subst e
  refine ⟨?_,fun x y => ?_,fun x y z w => ?_,fun x y z w => ?_,fun x y => ?_,fun x y z w => ?_⟩ <;> simp only [map_add, va, map_zero, zero_add, inner_add_left, inner_add_right]
  --> ⊢ ⟪Φ, Φ⟫ + ⟪(A.C4 s) Φ, Φ⟫ + ⟪A.P2 t Φ, Φ⟫ + (⟪Φ, (A.C4 s) Φ⟫ + ⟪(A.C4 s) Φ, (A.C4 s) Φ⟫ + ⟪A.P2 t Φ, (A.C4 s) Φ⟫) + (⟪Φ, A.P2 t Φ⟫ + ⟪(A.C4 s) Φ, A.P2 t Φ⟫ + ⟪A.P2 t Φ, A.P2 t Φ⟫) = …
  · rw [evo g0 g4, evo g0 g8, evo g4 g0, evo g8 g0, evo g4 g8, evo g8 g4]; unfold wn; linarith; /-> ⊢ 8 ≠ 4 -/ all_goals norm_num
  --> x y : ι
  --> ⊢ ⟪(A.b x) ((A.C4 s) Φ), (A.b y) ((A.C4 s) Φ)⟫ + ⟪(A.b x) (A.P2 t Φ), (A.b y) ((A.C4 s) Φ)⟫ + (⟪(A.b x) ((A.C4 s) Φ), (A.b y) (A.P2 t Φ)⟫ + ⟪(A.b x) (A.P2 t Φ), (A.b y) (A.P2 t Φ)⟫) = …
  · rw [p4, p8, evo (evb g4 _) (evb g8 _), evo (evb g8 _) (evb g4 _)] <;> norm_num
  --> x y z w : ι
  --> ⊢ ⟪(A.b y) ((A.b x) ((A.C4 s) Φ)), (A.b w) ((A.b z) ((A.C4 s) Φ))⟫ + ⟪(A.b y) ((A.b x) (A.P2 t Φ)), (A.b w) ((A.b z) ((A.C4 s) Φ))⟫ + (⟪(A.b y) ((A.b x) ((A.C4 s) Φ)), (A.b w) ((A.b z) (A.P2 t Φ))⟫ + ⟪(A.b y) ((A.b x) (A.P2 t Φ)), (A.b w) ((A.b z) (A.P2 t Φ))⟫) = wS s s x y z w / 2 + wR t x y z w
  · rw [r4, r8, evo (evb (evb g4 _) _) (evb (evb g8 _) _), evo (evb (evb g8 _) _) (evb (evb g4 _) _)] <;> norm_num
  --> x y z w : ι
  --> ⊢ ⟪Φ, (A.b w) ((A.b z) ((A.b y) ((A.b x) ((A.C4 s) Φ))))⟫ + ⟪(A.C4 s) Φ, (A.b w) ((A.b z) ((A.b y) ((A.b x) ((A.C4 s) Φ))))⟫ + ⟪A.P2 t Φ, (A.b w) ((A.b z) ((A.b y) ((A.b x) ((A.C4 s) Φ))))⟫ + (⟪Φ, (A.b w) ((A.b z) ((A.b y) ((A.b x) (A.P2 t Φ))))⟫ + ⟪(A.C4 s) Φ, (A.b w) ((A.b z) ((A.b y) ((A.b x) (A.P2 t Φ))))⟫ + ⟪A.P2 t Φ, (A.b w) ((A.b z) ((A.b y) ((A.b x) (A.P2 t Φ))))⟫) = …
  · have a := evb (evb (evb (evb g4 x) y) z) w; have b := evb (evb (evb (evb g8 x) y) z) w
    --> a : (A.b w) ((A.b z) ((A.b y) ((A.b x) ((A.C4 s) Φ)))) ∈ A.Ev (fun x => 1) (4 - 1 - 1 - 1 - 1)
    --> b : (A.b w) ((A.b z) ((A.b y) ((A.b x) (A.P2 t Φ)))) ∈ A.Ev (fun x => 1) (8 - 1 - 1 - 1 - 1)
    rw [evo g4 a, evo g8 a, evo g0 b, evo g8 b]
    --> ⊢ … + 0 + 0 + (0 + … + 0) = …
    · simp only [A.bbP ht va, map_sub, inner_sub_right, A.Z1 ht hs no va, A.Z2 ht hs no va]; wick A hs va no; /-> ⊢ s x y z w + (wZ1 t s x y z w - -wZ2 t s x y z w) = s x y z w + (wZ1 t s x y z w + wZ2 t s x y z w) -/ ring
    --> ⊢ 8 ≠ 8 - 1 - 1 - 1 - 1
    all_goals norm_num
  --> x y : ι
  --> ⊢ ⟪Φ, (A.b y) ((A.b x) ((A.C4 s) Φ))⟫ + ⟪(A.C4 s) Φ, (A.b y) ((A.b x) ((A.C4 s) Φ))⟫ + ⟪A.P2 t Φ, (A.b y) ((A.b x) ((A.C4 s) Φ))⟫ + (⟪Φ, (A.b y) ((A.b x) (A.P2 t Φ))⟫ + ⟪(A.C4 s) Φ, (A.b y) ((A.b x) (A.P2 t Φ))⟫ + ⟪A.P2 t Φ, (A.b y) ((A.b x) (A.P2 t Φ))⟫) = 0
  · have a := evb (evb g4 x) y; have b := evb (evb g8 x) y
    --> a : (A.b y) ((A.b x) ((A.C4 s) Φ)) ∈ A.Ev (fun x => 1) (4 - 1 - 1)
    --> b : (A.b y) ((A.b x) (A.P2 t Φ)) ∈ A.Ev (fun x => 1) (8 - 1 - 1)
    rw [evo g4 a, evo g8 a, evo g0 b, evo g8 b, evo g0 a, evo g4 b] <;> norm_num
  --> x y z w : ι
  --> ⊢ ⟪(A.b w) ((A.C4 s) Φ), (A.b z) ((A.b y) ((A.b x) ((A.C4 s) Φ)))⟫ + ⟪(A.b w) (A.P2 t Φ), (A.b z) ((A.b y) ((A.b x) ((A.C4 s) Φ)))⟫ + (⟪(A.b w) ((A.C4 s) Φ), (A.b z) ((A.b y) ((A.b x) (A.P2 t Φ)))⟫ + ⟪(A.b w) (A.P2 t Φ), (A.b z) ((A.b y) ((A.b x) (A.P2 t Φ)))⟫) = 0
  · have a := evb (evb (evb g4 x) y) z; have b := evb (evb (evb g8 x) y) z
    --> a : (A.b z) ((A.b y) ((A.b x) ((A.C4 s) Φ))) ∈ A.Ev (fun x => 1) (4 - 1 - 1 - 1)
    --> b : (A.b z) ((A.b y) ((A.b x) (A.P2 t Φ))) ∈ A.Ev (fun x => 1) (8 - 1 - 1 - 1)
    rw [evo (evb g4 _) a, evo (evb g8 _) a, evo (evb g8 _) b, evo (evb g4 _) b] <;> norm_num
lemma inn_bb (Ψ : V) (p q r s) : ⟪A.b q (A.b p Ψ), A.b s (A.b r Ψ)⟫ = -⟪A.b p (A.b q Ψ), A.b s (A.b r Ψ)⟫ := by rw [A.bb q p, inner_neg_left]
section
variable (o : ι → Prop) [DecidablePred o]
def Gq (ρ : ι → ι → ℝ) (p q : ι) := if o p then (if o q then -ρ p q else 0) else if o q then 0 else ρ p q
def Ge (n : ℝ) (ρ : ι → ι → ℝ) (p r q s : ι) := if q = s ∧ o q then Gq o ρ p r + (if p = r ∧ o p then n/2 else 0) else 0
def G2 (R K : ι → ι → ι → ι → ℝ) (p q r s : ι) := if o p then (if o q then (if o r then (if o s then R p q r s else 0) else if o s then 0 else K r s q p) else if o r then (if o s then 0 else -R p s r q) else if o s then R p r s q else 0) else if o q then (if o r then (if o s then 0 else R p r s q) else if o s then -R p s r q else 0) else if o r then (if o s then K p q s r else 0) else if o s then 0 else R p q r s
lemma rdm {Ψ : V} {n : ℝ} {ρ : ι → ι → ℝ} {R K : ι → ι → ι → ι → ℝ} (h0 : ⟪Ψ,Ψ⟫ = n) (h1 : ∀ x y, ⟪A.b x Ψ, A.b y Ψ⟫ = ρ x y)
    (h2 : ∀ x y z w, ⟪A.b y (A.b x Ψ), A.b w (A.b z Ψ)⟫ = R x y z w) (h3 : ∀ x y z w, ⟪Ψ, A.b w (A.b z (A.b y (A.b x Ψ)))⟫ = K x y z w)
    (h4 : ∀ x y, ⟪Ψ, A.b y (A.b x Ψ)⟫ = 0) (h5 : ∀ x y z w, ⟪A.b w Ψ, A.b z (A.b y (A.b x Ψ))⟫ = 0) :
    (∀ p q, ⟪(A.ph o).b p Ψ, (A.ph o).b q Ψ⟫ = Gq o ρ p q + if p = q ∧ o p then n else 0) ∧
    ∀ p q r s, ⟪(A.ph o).b q ((A.ph o).b p Ψ), (A.ph o).b s ((A.ph o).b r Ψ)⟫ = G2 o R K p q r s + Ge o n ρ p r q s + Ge o n ρ q s p r - Ge o n ρ p s q r - Ge o n ρ q r p s := by
  have h3' := fun x y z w => (real_inner_comm _ _).trans (h3 x y z w)
  --> h3' : ∀ (x y z w : ι), ⟪(A.b w) ((A.b z) ((A.b y) ((A.b x) Ψ))), Ψ⟫ = K x y z w
  have h4' := fun x y => (real_inner_comm _ _).trans (h4 x y)
  --> h4' : ∀ (x y : ι), ⟪(A.b y) ((A.b x) Ψ), Ψ⟫ = 0
  have h5' := fun x y z w => (real_inner_comm _ _).trans (h5 x y z w)
  --> h5' : ∀ (x y z w : ι), ⟪(A.b z) ((A.b y) ((A.b x) Ψ)), (A.b w) Ψ⟫ = 0
  have s1 (x y) : ρ x y = ρ y x := by rw [← h1, ← h1, real_inner_comm]
  have k1 (p q) (h : o p) (k : ¬o q) : kd p q = 0 := if_neg (by grind)
  have k2 (p q) (h : o p) (k : ¬o q) : kd q p = 0 := if_neg (by grind)
  have k3 (p q : ι) (a : ℝ) : (if p = q then a else 0) = kd p q * a := by simp [kd]
  constructor
  --> ⊢ ∀ (p q : ι), ⟪((A.ph o).b p) Ψ, ((A.ph o).b q) Ψ⟫ = Gq o ρ p q + if p = q ∧ o p then n else 0
  · intro p q
    --> p q : ι
    by_cases a : o p <;> by_cases b : o q <;> simp only [ph, Gq, a, b, if_true, if_false, and_true, and_false, k3, A.adj, adj', A.bc, inner_sub_left, inner_sub_right, real_inner_smul_left, real_inner_smul_right, h0, h1, h4, h4', s1 q p, kd_comm q p, k1 p q, not_false_eq_true] <;> ring
  --> ⊢ ∀ (p q r s : ι), ⟪((A.ph o).b q) (((A.ph o).b p) Ψ), ((A.ph o).b s) (((A.ph o).b r) Ψ)⟫ = G2 o R K p q r s + Ge o n ρ p r q s + Ge o n ρ q s p r - Ge o n ρ p s q r - Ge o n ρ q r p s
  intro p q r s
  --> p q r s : ι
  have r1 (p q r s) : R p q r s = R r s p q := by rw [← h2, ← h2, real_inner_comm]
  have r2 (p q r s) : R p q r s = -R q p r s := by rw [← h2, ← h2, inn_bb]
  have r3 (p q r s) : R p q r s = R q p s r := by rw [r2, r1, r2, r1, neg_neg]
  by_cases a : o p <;> by_cases b : o q <;> by_cases c : o r <;> by_cases d : o s <;>
  simp only [ph, Gq, Ge, G2, a, b, c, d, if_true, if_false, and_true, and_false, k3, A.adj, adj', A.bc, map_sub, map_smul, inner_sub_left, inner_sub_right, real_inner_smul_left, real_inner_smul_right, h0, h1, h2, h3, h3', h4, h4', h5, h5', s1 r p, s1 s p, s1 r q, s1 s q, kd_comm r p, kd_comm s p, kd_comm r q, kd_comm s q, k1, k2, not_false_eq_true] <;>
  linarith [r1 p q r s, r3 p q r s, r3 r s p q, r1 p s r q, r3 p s r q, r3 r q p s, r1 p r s q, r3 p r s q, r3 s q p r, r2 p s r q, r2 p r s q, r2 r q p s, r2 s q p r, r2 s p q r, r2 r p q s, r2 q r s p, r2 q s r p]
end
def am : {n : ℕ} → (Fin n → ι) → V →ₗ[ℝ] V
  | 0, _ => .id
  | _+1, k => am (Fin.tail k) ∘ₗ A.b (k 0)
lemma am_c {n} (x) (k : Fin n → ι) (v) : A.am (Fin.cons x k : Fin (n+1) → ι) v = A.am k (A.b x v) := by simp [am]
lemma am_x {n} (k : Fin n → ι) (i x v) : A.am (Function.update k i x) (A.b (k i) v) = -A.am k (A.b x v) := by
  induction n generalizing v with
  --> k : Fin 0 → ι;  i : Fin 0
  | zero => exact i.elim0
  | succ n h =>
    --> h : ∀ (k : Fin n → ι) (i : Fin n) (v : V), (A.am (Function.update k i x)) ((A.b (k i)) v) = -(A.am k) ((A.b x) v)
    --> k : Fin (n + 1) → ι;  i : Fin (n + 1)
    cases k using Fin.consCases with | _ y k
    --> y : ι;  k : Fin n → ι
    --> ⊢ (A.am (Function.update (Fin.cons y k) i x)) ((A.b (Fin.cons y k i)) v) = -(A.am (Fin.cons y k)) ((A.b x) v)
    cases i using Fin.cases
    --> ⊢ (A.am (Function.update (Fin.cons y k) 0 x)) ((A.b (Fin.cons y k 0)) v) = -(A.am (Fin.cons y k)) ((A.b x) v)
    · simp [am_c, A.bb x y]
    --> ⊢ (A.am (Function.update (Fin.cons y k) i✝.succ x)) ((A.b (Fin.cons y k i✝.succ)) v) = -(A.am (Fin.cons y k)) ((A.b x) v)
    · simp [← Fin.cons_update, am_c, A.bb y, h]
lemma am_s {n} (k : Fin n → ι) (i j) (e : i ≠ j) (v) : A.am (k ∘ Equiv.swap i j) v = -A.am k v := by
  induction n generalizing v with
  --> k : Fin 0 → ι;  i j : Fin 0
  | zero => exact i.elim0
  | succ n h =>
    --> h : ∀ (k : Fin n → ι) (i j : Fin n), i ≠ j → ∀ (v : V), (A.am (k ∘ ⇑(Equiv.swap i j))) v = -(A.am k) v
    --> k : Fin (n + 1) → ι;  i j : Fin (n + 1)
    have z (j : Fin n) : A.am (k ∘ Equiv.swap 0 j.succ) v = -A.am k v := by
      refine Eq.trans ?_ (A.am_x (Fin.tail k) j (k 0) v)
      --> ⊢ (A.am (k ∘ ⇑(Equiv.swap 0 j.succ))) v = (A.am (Function.update (Fin.tail k) j (k 0))) ((A.b (Fin.tail k j)) v)
      rw [am, LinearMap.comp_apply]; congr 2; funext l; /-> l : Fin n  ⊢ Fin.tail (k ∘ ⇑(Equiv.swap 0 j.succ)) l = Function.update (Fin.tail k) j (k 0) l -/ by_cases e : l = j <;> simp [Fin.tail, Equiv.swap_apply_def, e]
    cases i using Fin.cases <;> cases j using Fin.cases
    --> e : 0 ≠ 0  ⊢ (A.am (k ∘ ⇑(Equiv.swap 0 0))) v = -(A.am k) v
    · exact (e rfl).elim
    --> e : 0 ≠ i✝.succ  ⊢ (A.am (k ∘ ⇑(Equiv.swap 0 i✝.succ))) v = -(A.am k) v
    · exact z _
    --> e : i✝.succ ≠ 0  ⊢ (A.am (k ∘ ⇑(Equiv.swap i✝.succ 0))) v = -(A.am k) v
    · rw [Equiv.swap_comm]; /-> ⊢ (A.am (k ∘ ⇑(Equiv.swap 0 i✝.succ))) v = -(A.am k) v -/ exact z _
    --> e : i✝¹.succ ≠ i✝.succ  ⊢ (A.am (k ∘ ⇑(Equiv.swap i✝¹.succ i✝.succ))) v = -(A.am k) v
    rename_i i j
    --> i j : Fin n;  e : i.succ ≠ j.succ  ⊢ (A.am (k ∘ ⇑(Equiv.swap i.succ j.succ))) v = -(A.am k) v
    refine Eq.trans ?_ (h (Fin.tail k) i j (by grind) (A.b (k 0) v))
    --> ⊢ (A.am (k ∘ ⇑(Equiv.swap i.succ j.succ))) v = (A.am (Fin.tail k ∘ ⇑(Equiv.swap i j))) ((A.b (k 0)) v)
    rw [am, LinearMap.comp_apply]; congr 2; funext l; /-> l : Fin n  ⊢ Fin.tail (k ∘ ⇑(Equiv.swap i.succ j.succ)) l = (Fin.tail k ∘ ⇑(Equiv.swap i j)) l -/ simp [Fin.tail, (Fin.succ_injective _).swap_apply]
lemma am_p {n} (σ : Equiv.Perm (Fin n)) (k l : Fin n → ι) (v) : ⟪A.am (k ∘ σ) v, A.am (l ∘ σ) v⟫ = ⟪A.am k v, A.am l v⟫ := by
  induction σ using Equiv.Perm.swap_induction_on generalizing k l with
  --> ⊢ ⟪(A.am (k ∘ ⇑1)) v, (A.am (l ∘ ⇑1)) v⟫ = ⟪(A.am k) v, (A.am l) v⟫
  | one => rfl
  --> i j : Fin n;  e : i ≠ j
  --> h : ∀ (k l : Fin n → ι), ⟪(A.am (k ∘ ⇑σ)) v, (A.am (l ∘ ⇑σ)) v⟫ = ⟪(A.am k) v, (A.am l) v⟫
  --> ⊢ ⟪(A.am (k ∘ ⇑(Equiv.swap i j * σ))) v, (A.am (l ∘ ⇑(Equiv.swap i j * σ))) v⟫ = ⟪(A.am k) v, (A.am l) v⟫
  | swap_mul σ i j e h => simp only [Equiv.Perm.coe_mul, ← Function.comp_assoc, h, A.am_s _ i j e, inner_neg_neg]
lemma am_e {n} (k : Fin n → ι) {z m v} (h : v ∈ A.Ev z m) : A.am k v ∈ A.Ev z (m - ∑ i, z (k i)) := by
  induction n generalizing v m with
  --> k : Fin 0 → ι
  | zero => simpa [am]
  --> i : ∀ (k : Fin n → ι) {m : ℝ} {v : V}, v ∈ A.Ev z m → (A.am k) v ∈ A.Ev z (m - ∑ i, z (k i))
  --> k : Fin (n + 1) → ι
  | succ n i => rw [Fin.sum_univ_succ, ← sub_sub]; /-> ⊢ (A.am k) v ∈ A.Ev z (m - z (k 0) - ∑ i, z (k i.succ)) -/ exact i (Fin.tail k) (evb h _)
lemma _root_.sum_fcons {n} (f : (Fin (n+1) → ι) → ℝ) : ∑ k, f k = ∑ x, ∑ k : Fin n → ι, f (Fin.cons x k) := by
  rw [← (Fin.consEquiv fun _ => ι).sum_comp, Fintype.sum_prod_type]; rfl
lemma am_i (n : ℕ) {m v} (h : v ∈ A.Ev (fun _ => 1) m) (e : m = n) (u) : ∑ k : Fin n → ι, ⟪A.am k u, A.am k v⟫ = n.factorial * ⟪u,v⟫ := by
  induction n generalizing u v m with
  --> e : m = ↑0  ⊢ ∑ k, ⟪(A.am k) u, (A.am k) v⟫ = ↑(Nat.factorial 0) * ⟪u, v⟫
  | zero => simp [am]
  | succ n i =>
    --> i : ∀ {m : ℝ} {v : V}, v ∈ A.Ev (fun x => 1) m → m = ↑n → ∀ (u : V), ∑ k, ⟪(A.am k) u, (A.am k) v⟫ = ↑n.factorial * ⟪u, v⟫
    --> e : m = ↑(n + 1)  ⊢ ∑ k, ⟪(A.am k) u, (A.am k) v⟫ = ↑(n + 1).factorial * ⟪u, v⟫
    have := evi h u; simp only [one_mul] at this
    --> this : ∑ x, ⟪(A.b x) u, (A.b x) v⟫ = m * ⟪u, v⟫
    rw [sum_fcons]; simp only [am_c, fun x => i (evb h x) (by simp [e]), ← mul_sum, this, e, Nat.factorial]; push_cast; /-> ⊢ ↑n.factorial * ((↑n + 1) * ⟪u, v⟫) = (↑n + 1) * ↑n.factorial * ⟪u, v⟫ -/ ring
end CAR
end

noncomputable section -- Pos
def VB (r : ℝ) : ℝ := if r < 10.3 then 18*(3*10.3^2-r^2)/(2*10.3^3) else 18/r
lemma VB_le {a r : ℝ} (h : 0 ≤ a) (k : a ≤ r) : VB r ≤ VB a := by
  unfold VB; split_ifs with p q q
  --> p : r < 10.3;  q : a < 10.3
  --> ⊢ 18 * (3 * 10.3 ^ 2 - r ^ 2) / (2 * 10.3 ^ 3) ≤ 18 * (3 * 10.3 ^ 2 - a ^ 2) / (2 * 10.3 ^ 3)
  · gcongr
  --> p : r < 10.3;  q : ¬a < 10.3  ⊢ 18 * (3 * 10.3 ^ 2 - r ^ 2) / (2 * 10.3 ^ 3) ≤ 18 / a
  · linarith
  --> p : ¬r < 10.3;  q : a < 10.3  ⊢ 18 / r ≤ 18 * (3 * 10.3 ^ 2 - a ^ 2) / (2 * 10.3 ^ 3)
  · trans 18/10.3; gcongr; linarith; rw [le_div_iff₀ (by norm_num)]; /-> ⊢ 18 / 10.3 * (2 * 10.3 ^ 3) ≤ 18 * (3 * 10.3 ^ 2 - a ^ 2) -/ nlinarith
  --> p : ¬r < 10.3;  q : ¬a < 10.3  ⊢ 18 / r ≤ 18 / a
  · gcongr; /-> ⊢ 0 < a -/ linarith
lemma VB_md {b : ℝ} (h : 0 < b) : Md fun x : Space => VB (b*‖x‖) := by
  refine .bd (Measurable.ite (measurableSet_lt (by fun_prop) (by fun_prop)) (by fun_prop) (by fun_prop)) (VB 0) fun x => ?_
  --> x : Space  ⊢ |VB (b * ‖x‖)| ≤ VB 0
  have p : 0 ≤ b*‖x‖ := by positivity
  rw [abs_of_nonneg]; /-> ⊢ VB (b * ‖x‖) ≤ VB 0 -/ exact VB_le le_rfl p
  --> ⊢ 0 ≤ VB (b * ‖x‖)
  unfold VB; split_ifs; apply div_nonneg; nlinarith; norm_num; /-> h✝ : ¬b * ‖x‖ < 10.3  ⊢ 0 ≤ 18 / (b * ‖x‖) -/ positivity
def pot (b E : ℝ) (x : Cf) := 1/2 * ∑ i, ∑ j ∈ univ.erase i, 1/(b*‖x i - x j‖) - ∑ i, VB (b*‖x i‖) - E
def enF (b E : ℝ) (ψ : Cf → ℝ) (x : Cf) := 1/(2*b^2) * ∑ i, ∑ d, PD i d ψ x^2 + pot b E x * ψ x^2
structure Sm (ψ : Cf → ℝ) : Prop where
  s : ContDiff ℝ (⊤:ℕ∞) ψ
  c : HasCompactSupport ψ
  p : Pauli 9 ψ
lemma PD_c {ψ : Cf → ℝ} (s : ContDiff ℝ (⊤:ℕ∞) ψ) (i d) : Continuous (PD i d ψ) := (s.continuous_fderiv (by simp)).clm_apply continuous_const
lemma Sm.d {ψ} (h : Sm ψ) : Dc ψ := .cs h.s.continuous h.c
lemma Sm.dd {ψ} (h : Sm ψ) (i d) : Dc (PD i d ψ) := .cs (PD_c h.s i d) (h.c.fderiv_apply ℝ _)
lemma Dc.coub {u : Cf → ℝ} (h : Dc u) (b : ℝ) {i j} (n : j ∈ univ.erase i) : Integrable fun x : Cf => 1/(b*‖x i - x j‖) * u x :=
  ((h.cou (ne_of_mem_erase n).symm).const_mul (1/b)).congr (.of_forall fun x => by dsimp only; /-> ⊢ 1 / b * (1 / ‖x i - x j‖ * u x) = 1 / (b * ‖x i - x j‖) * u x -/ ring)
lemma en_i {b} (hb : 0 < b) (E) {ψ} (d : Dc ψ) (dd : ∀ i d, Dc (PD i d ψ)) : Integrable (enF b E ψ) :=
  ((((HI.su fun i => HI.su fun d => (dd i d).sq.hi).cm (1/(2*b^2))).add ((((HI.su fun i => HI.sum (univ.erase i) fun j n => ⟨d.sq.coub b n,rfl⟩).cm (1/2)).sub (HI.su fun i => (((VB_md hb).ap i).dc d.sq).hi)).sub (d.sq.hi.cm E))).cg (fun x => by simp only [enF, pot, ← sum_mul]; ring) rfl).i
def PosE (b E : ℝ) := ∀ ψ, Sm ψ → 0 ≤ ∫ x, enF b E ψ x
lemma PD_sc {ψ : Cf → ℝ} (c : ℝ) (i d x) : PD i d (fun x => ψ (c • x)) x = c * PD i d ψ (c • x) := by simp [PD, fderiv_comp_smul]
lemma PosE.sc {b E a} (h : PosE b E) (hb : 0 < b) (ha : 0 < a) : PosE a E := fun ψ s => by
  --> ⊢ 0 ≤ ∫ (x : Cf), enF a E ψ x
  have p := div_pos hb ha
  --> p : 0 < b / a
  have := h (fun x => ψ ((b/a) • x)) ⟨s.s.comp (by fun_prop),s.c.comp_smul p.ne',fun i j n e x => s.p i j n e ((b/a) • x)⟩
  --> this : 0 ≤ ∫ (x : Cf), enF b E (fun x => ψ ((b / a) • x)) x
  have e (x) : enF b E (fun x => ψ ((b/a) • x)) x = enF a E ψ ((b/a) • x) := by
    have k (r) : a*(b/a*r) = b*r := by field_simp
    simp only [enF, pot, PD_sc, Pi.smul_apply, ← smul_sub, norm_smul_of_nonneg p.le, k, mul_pow, ← mul_sum]; congr 1; /-> ⊢ 1 / (2 * b ^ 2) * ((b / a) ^ 2 * ∑ i, ∑ i_1, PD i i_1 ψ ((b / a) • x) ^ 2) = 1 / (2 * a ^ 2) * ∑ i, ∑ d, PD i d ψ ((b / a) • x) ^ 2 -/ field_simp
  simp only [e] at this; rw [Measure.integral_comp_smul, smul_eq_mul] at this
  --> this : 0 ≤ |((b / a) ^ Module.finrank ℝ Cf)⁻¹| * ∫ (x : Cf), enF a E ψ x
  exact nonneg_of_mul_nonneg_right this (by positivity)
lemma PosE.mk {b E} (h : ∀ ψ, Sm ψ → ∫ x, ψ x^2 = 1 → 0 ≤ ∫ x, enF b E ψ x) : PosE b E := fun ψ s => by
  --> ⊢ 0 ≤ ∫ (x : Cf), enF b E ψ x
  by_cases z : ψ = 0
  --> z : ψ = 0
  · simp [z, enF, PD]
  --> z : ¬ψ = 0
  obtain ⟨x,z⟩ := Function.ne_iff.1 z
  --> x : Cf;  z : ψ x ≠ 0 x
  have p : 0 < ∫ x, ψ x^2 := integral_pos_of_integrable_nonneg_nonzero (x := x) (s.s.continuous.pow 2) s.d.sq.hi.i (fun x => sq_nonneg _) (pow_ne_zero _ z)
  obtain ⟨c,c0,c1⟩ : ∃ c : ℝ, 0 < c ∧ c^2 * ∫ x, ψ x^2 = 1 := ⟨√(∫ x, ψ x^2)⁻¹,Real.sqrt_pos.2 (inv_pos.2 p),by rw [Real.sq_sqrt (inv_pos.2 p).le, inv_mul_cancel₀ p.ne']⟩
  have := h (fun x => c * ψ x) ⟨contDiff_const.mul s.s,s.c.mul_left,fun i j n e x => by simp [s.p i j n e]⟩ (by simpa only [mul_pow, integral_const_mul])
  --> this : 0 ≤ ∫ (x : Cf), enF b E (fun x => c * ψ x) x
  have e (x) : enF b E (fun x => c * ψ x) x = c^2 * enF b E ψ x := by
    simp only [enF, PD, fderiv_const_mul (s.s.differentiable (by simp) x), ContinuousLinearMap.smul_apply, smul_eq_mul, mul_pow, ← mul_sum]; /-> ⊢ 1 / (2 * b ^ 2) * (c ^ 2 * ∑ i, ∑ i_1, (fderiv ℝ ψ x) (Pi.single i (EuclideanSpace.single i_1 1)) ^ 2) + pot b E x * (c ^ 2 * ψ x ^ 2) = c ^ 2 * (1 / (2 * b ^ 2) * ∑ i, ∑ d, (fderiv ℝ ψ x) (Pi.single i (EuclideanSpace.single d 1)) ^ 2 + pot b E x * ψ x ^ 2) -/ ring
  simp only [e, integral_const_mul] at this
  --> this : 0 ≤ c ^ 2 * ∫ (a : Cf), enF b E ψ a
  exact nonneg_of_mul_nonneg_right this (by positivity)
def Sys := (molecule 17 9 []).perturb (electrostatic (ballPotential 18 10.3) [])
lemma sys_e {ψ} (s : Sm ψ) (n : ∫ x, ψ x^2 = 1) (E) : Sys.energy ψ = (∫ x, enF 1 E ψ x) + E := by
  refine (((HI.mk (en_i one_pos E s.d s.dd) rfl).add (s.d.sq.hi.cm E)).cg (fun x => ?_) (by rw [n, mul_one])).e
  --> x : Cf  ⊢ enF 1 E ψ x + E * ψ x ^ 2 = kinetic Sys.mass ψ x + Sys.potential x * ψ x ^ 2
  have a : ∑ i, ∑ j ∈ univ.erase i, 1/‖x i - x j‖ = 2 * ∑ i, ∑ j ∈ Iio i, 1/‖x i - x j‖ := by
    have e (i : Fin 17) : univ.erase i = Iio i ∪ Ioi i := by ext; /-> ⊢ a✝ ∈ univ.erase i ↔ a✝ ∈ Iio i ∪ Ioi i -/ simp
    simp only [e, sum_union (disjoint_Ioi_Iio _).symm, sum_add_distrib, two_mul]; congr 1
    --> ⊢ ∑ x_1, ∑ x_2 > x_1, 1 / ‖x x_1 - x x_2‖ = ∑ x_1, ∑ x_2 < x_1, 1 / ‖x x_1 - x x_2‖
    rw [sum_comm' (t' := univ) (s' := Iio) (by simp)]; sc; /-> x✝³ : Fin 17;  x✝² : x✝³ ∈ univ;  x✝¹ : Fin 17;  x✝ : x✝¹ ∈ Iio x✝³  ⊢ 1 / ‖x x✝¹ - x x✝³‖ = 1 / ‖x x✝³ - x x✝¹‖ -/ rw [norm_sub_rev]
  have b (y : Space) : ballPotential 18 10.3 y = VB ‖y‖ := rfl
  simp only [enF, pot, one_mul, a, Sys, kinetic, Particles.perturb, molecule, coulomb, electrostatic, nuclearRepulsion, List.map_nil, List.sum_nil, sub_zero, ← sum_div, PD, b]; /-> ⊢ 1 / (2 * 1 ^ 2) * ∑ i, ∑ d, (fderiv ℝ ψ x) (Pi.single i (EuclideanSpace.single d 1)) ^ 2 + (1 / 2 * (2 * ∑ i, ∑ j < i, 1 / ‖x i - x j‖) - ∑ x_1, VB ‖x x_1‖ - E) * ψ x ^ 2 + E * ψ x ^ 2 = (∑ i, ∑ i_1, (fderiv ℝ ψ x) (Pi.single i (EuclideanSpace.single i_1 1)) ^ 2) / (2 * 1) + (∑ i, ∑ j < i, 1 / ‖x i - x j‖ + 0 + (0 - ∑ x_1, VB ‖x x_1‖)) * ψ x ^ 2 -/ ring
lemma bounds {L U a b : ℝ} (ha : 0 < a) (hb : 0 < b) (l0 : L ≤ 0) (l : PosE a (L - 3*18^2/(5*10.3))) (u : ¬PosE b (U - 3*18^2/(5*10.3))) : Claim L ∧ ¬Claim U := by
  have k : ∀ e ∈ Sys.energy '' {ψ | Sys.IsState ψ}, L - 3*18^2/(5*10.3) ≤ e := by
    rintro _ ⟨ψ,⟨p,q,r,n⟩,rfl⟩
    --> ψ : (Fin 17 → Space) → ℝ;  p : ContDiff ℝ (↑⊤) ψ;  q : HasCompactSupport ψ;  r : Sys.Allowed ψ
    --> n : ∫ (x : Fin 17 → Space), ψ x ^ 2 = 1  ⊢ L - 3 * 18 ^ 2 / (5 * 10.3) ≤ Sys.energy ψ
    linarith [sys_e ⟨p,q,r⟩ n (L - 3*18^2/(5*10.3)), l.sc ha one_pos ψ ⟨p,q,r⟩]
  refine ⟨sub_le_iff_le_add.1 (Real.le_sInf k (by linarith)),fun c => u (PosE.sc (.mk fun ψ s n => ?_) one_pos hb)⟩
  --> c : Claim U;  ψ : Cf → ℝ;  s : Sm ψ;  n : ∫ (x : Cf), ψ x ^ 2 = 1
  --> ⊢ 0 ≤ ∫ (x : Cf), enF 1 (U - 3 * 18 ^ 2 / (5 * 10.3)) ψ x
  linarith [sys_e s n (U - 3*18^2/(5*10.3)), (sub_le_iff_le_add.2 c).trans (csInf_le ⟨_,k⟩ (show Sys.energy ψ ∈ _ from ⟨ψ,⟨s.s,s.c,s.p,n⟩,rfl⟩))]
lemma PosE.ext {b E} (h : PosE b E) (hb : 0 < b) {ψ} (s : ContDiff ℝ (⊤:ℕ∞) ψ) (p : Pauli 9 ψ) (dψ : Dc ψ) (dd : ∀ i d, Dc (PD i d ψ)) : 0 ≤ ∫ x, enF b E ψ x := by
  obtain ⟨χ,c1,c2,c3,c4⟩ : ∃ χ : Cf → ℝ, ContDiff ℝ (⊤:ℕ∞) χ ∧ HasCompactSupport χ ∧ χ 0 = 1 ∧ ∀ (σ : Equiv.Perm (Fin 17)) x, χ (x ∘ σ) = χ x := by
    have β : ContDiffBump (0:Space) := default
    refine ⟨fun x => ∏ i, β (x i),contDiff_prod fun i _ => β.contDiff.comp (by fun_prop),.intro (isCompact_univ_pi fun _ => β.hasCompactSupport) fun x hx => ?_,prod_eq_one fun _ _ => β.one_of_mem_closedBall (by simp [β.rIn_pos.le]),fun σ x => Equiv.prod_comp σ fun i => β (x i)⟩
    --> x : Cf;  hx : x ∉ Set.univ.pi fun x => tsupport ↑β  ⊢ ∏ i, ↑β (x i) = 0
    simp only [Set.mem_univ_pi, not_forall] at hx; obtain ⟨i,hi⟩ := hx
    --> i : Fin 17;  hi : x i ∉ tsupport ↑β
    exact prod_eq_zero (mem_univ i) (image_eq_zero_of_notMem_tsupport hi)
  have K {g f : Cf → ℝ} (c : Continuous g) (k : HasCompactSupport g) (i : Integrable f) : ∃ F : ℝ → ℝ, Continuous F ∧ ∀ ε, HI (fun x => g (ε • x) * f x) (F ε) := by
    obtain ⟨C,k⟩ := k.exists_bound_of_continuous c
    --> C : ℝ;  k : ∀ (x : Cf), ‖g x‖ ≤ C
    have j (ε : ℝ) : Integrable fun x => g (ε • x) * f x := i.bdd_mul (Continuous.aestronglyMeasurable (by fun_prop)) (.of_forall fun x => k _)
    exact ⟨_,continuous_of_dominated (fun ε => (j ε).1) (fun ε => .of_forall fun x => by rw [norm_mul]; grw [k]) (i.norm.const_mul C) (.of_forall fun x => by fun_prop),fun ε => ⟨j ε,rfl⟩⟩
  obtain ⟨A,a1,a2⟩ := K (c1.continuous.mul c1.continuous) c2.mul_left (en_i hb E dψ dd)
  --> A : ℝ → ℝ;  a1 : Continuous A;  a2 : ∀ (ε : ℝ), HI (fun x => (χ * χ) (ε • x) * enF b E ψ x) (A ε)
  choose B b1 b2 using fun i d => K (c1.continuous.mul (PD_c c1 i d)) c2.mul_right (dψ.mul (dd i d)).hi.i
  --> B : Fin 17 → Fin 3 → ℝ → ℝ;  b1 : ∀ (i : Fin 17) (d : Fin 3), Continuous (B i d)
  --> b2 : ∀ (i : Fin 17) (d : Fin 3) (ε : ℝ), HI (fun x => (χ * PD i d χ) (ε • x) * (ψ x * PD i d ψ x)) (B i d ε)
  choose C d1 d2 using fun i d => K ((PD_c c1 i d).mul (PD_c c1 i d)) (show HasCompactSupport (PD i d χ) from c2.fderiv_apply ℝ _).mul_right dψ.sq.hi.i
  --> C : Fin 17 → Fin 3 → ℝ → ℝ;  d1 : ∀ (i : Fin 17) (d : Fin 3), Continuous (C i d)
  --> d2 : ∀ (i : Fin 17) (d : Fin 3) (ε : ℝ), HI (fun x => (PD i d χ * PD i d χ) (ε • x) * ψ x ^ 2) (C i d ε)
  have q : {0}ᶜ ⊆ {ε | 0 ≤ A ε + 1/(2*b^2) * ∑ i, ∑ d, (2*ε*B i d ε + ε^2*C i d ε)} := fun ε e => by
    --> ε : ℝ;  e : ε ∈ {0}ᶜ
    --> ⊢ ε ∈ {ε | 0 ≤ A ε + 1 / (2 * b ^ 2) * ∑ i, ∑ d, (2 * ε * B i d ε + ε ^ 2 * C i d ε)}
    have s' : ContDiff ℝ (⊤:ℕ∞) fun x => χ (ε • x) := c1.comp (by fun_prop)
    refine (h (fun x => χ (ε • x) * ψ x) ⟨s'.mul s,(c2.comp_smul e).mul_right,fun i j n e x => by beta_reduce; rw [p i j n e, ← c4 (.swap i j) (ε • x), mul_neg]; rfl⟩).trans_eq
      (((a2 ε).add ((HI.su fun i => HI.su fun d => ((b2 i d ε).cm _).add ((d2 i d ε).cm _)).cm _)).cg (fun x => ?_) rfl).e
    --> x : Cf
    --> ⊢ (χ * χ) (ε • x) * enF b E ψ x + 1 / (2 * b ^ 2) * ∑ i, ∑ i_1, (2 * ε * ((χ * PD i i_1 χ) (ε • x) * (ψ x * PD i i_1 ψ x)) + ε ^ 2 * ((PD i i_1 χ * PD i i_1 χ) (ε • x) * ψ x ^ 2)) = enF b E (fun x => χ (ε • x) * ψ x) x
    have r (i d) : PD i d (fun x => χ (ε • x) * ψ x) x = χ (ε • x) * PD i d ψ x + ψ x * (ε * PD i d χ (ε • x)) := by
      rw [← PD_sc]; /-> ⊢ PD i d (fun x => χ (ε • x) * ψ x) x = χ (ε • x) * PD i d ψ x + ψ x * PD i d (fun x => χ (ε • x)) x -/ simp [PD, fderiv_fun_mul (s'.differentiable (by simp) x) (s.differentiable (by simp) x)]
    simp only [enF, r, Pi.mul_apply]; rw [mul_add, add_right_comm]; congr 1; swap; /-> ⊢ χ (ε • x) * χ (ε • x) * (pot b E x * ψ x ^ 2) = pot b E x * (χ (ε • x) * ψ x) ^ 2 -/ ring
    --> ⊢ χ (ε • x) * χ (ε • x) * (1 / (2 * b ^ 2) * ∑ i, ∑ d, PD i d ψ x ^ 2) + 1 / (2 * b ^ 2) * ∑ x_1, ∑ x_2, (2 * ε * (χ (ε • x) * PD x_1 x_2 χ (ε • x) * (ψ x * PD x_1 x_2 ψ x)) + ε ^ 2 * (PD x_1 x_2 χ (ε • x) * PD x_1 x_2 χ (ε • x) * ψ x ^ 2)) = 1 / (2 * b ^ 2) * ∑ x_1, ∑ x_2, (χ (ε • x) * PD x_1 x_2 ψ x + ψ x * (ε * PD x_1 x_2 χ (ε • x))) ^ 2
    simp only [mul_sum, ← sum_add_distrib]; /-> ⊢ ∑ x_1, ∑ x_2, (χ (ε • x) * χ (ε • x) * (1 / (2 * b ^ 2) * PD x_1 x_2 ψ x ^ 2) + 1 / (2 * b ^ 2) * …) = ∑ x_1, ∑ i, 1 / (2 * b ^ 2) * (χ (ε • x) * PD x_1 i ψ x + ψ x * (ε * PD x_1 i χ (ε • x))) ^ 2 -/ scr
  simpa [← (a2 0).e, c3] using closure_minimal q (isClosed_le continuous_const (by fun_prop)) (dense_compl_singleton (0:ℝ) 0)
end

noncomputable section -- Up
section
open Function RealInnerProductSpace
def prF (f : Fin 17 → Space → ℝ) (x : Cf) := ∏ i, f i (x i)
lemma Dc.prF {f : Fin 17 → Space → ℝ} (h : ∀ i, Dc (f i)) : Dc (prF f) := ⟨Finset.measurable_prod _ fun i _ => ((h i).md.ap i).1,fun k => by
  --> ⊢ ∃ C, ∀ (x : Cf), |_root_.prF f x| * (1 + ‖x‖) ^ k ≤ C
  choose C c using fun i => (h i).2 k
  --> C : Fin 17 → ℝ;  c : ∀ (i : Fin 17) (x : Space), |f i x| * (1 + ‖x‖) ^ k ≤ C i
  refine ⟨∏ i, C i,fun x => ?_⟩
  --> x : Cf  ⊢ |_root_.prF f x| * (1 + ‖x‖) ^ k ≤ ∏ i, C i
  have a : ‖x‖ ≤ ∏ i, (1+‖x i‖) - 1 := (pi_norm_le_iff_of_nonempty _).2 fun i => by
    --> i : Fin 17  ⊢ ‖x i‖ ≤ ∏ i, (1 + ‖x i‖) - 1
    rw [← mul_prod_erase _ _ (mem_univ i)]
    --> ⊢ ‖x i‖ ≤ (1 + ‖x i‖) * ∏ x_1 ∈ univ.erase i, (1 + ‖x x_1‖) - 1
    nlinarith [norm_nonneg (x i), one_le_prod (s := univ.erase i) (f := fun i => 1+‖x i‖) (by simp)]
  grw [a]; rw [add_sub_cancel, _root_.prF, abs_prod, ← prod_pow, ← prod_mul_distrib]
  --> ⊢ ∏ x_1, |f x_1 (x x_1)| * (1 + ‖x x_1‖) ^ k ≤ ∏ i, C i
  exact prod_le_prod (fun _ _ => by positivity) fun i _ => c _ _⟩
lemma prF_up (f i g x) : prF (update f i g) x = g (x i) * ∏ l ∈ univ.erase i, f l (x l) := by
  rw [prF, ← mul_prod_erase _ _ (mem_univ i), update_self]; congr 1; /-> ⊢ ∏ x_1 ∈ univ.erase i, update f i g x_1 (x x_1) = ∏ l ∈ univ.erase i, f l (x l) -/ exact prod_congr rfl fun e h => by rw [update_of_ne (ne_of_mem_erase h)]
lemma prF_pd {f : Fin 17 → Space → ℝ} (h : ∀ i, Differentiable ℝ (f i)) (i d x) : PD i d (prF f) x = prF (update f i (pd d (f i))) x := by
  have : HasFDerivAt (prF f) _ x := HasFDerivAt.finset_prod (u := univ) fun e _ => (h e (x e)).hasFDerivAt.comp x (hasFDerivAt_apply (𝕜 := ℝ) e x)
  --> this : HasFDerivAt (prF f) (∑ i, (∏ j ∈ univ.erase i, f j (x j)) • fderiv ℝ (f i) (x i) ∘SL ContinuousLinearMap.proj i) x
  rw [PD, this.fderiv, prF_up, ContinuousLinearMap.sum_apply, sum_eq_single i] <;> simp +contextual [mul_comm, pd]
lemma HI.p1 {f : Fin 17 → Space → ℝ} {a : Fin 17 → ℝ} (h : ∀ i, HI (f i) (a i)) {g b} (k : HI g b) (i) : HI (fun x : Cf => g (x i) * ∏ l ∈ univ.erase i, f l (x l)) (b * ∏ l ∈ univ.erase i, a l) :=
  (HI.pi (f := update f i g) (a := update a i b) fun l => by by_cases e : l = i <;> simp [e,h,k]).cg (prF_up f i g) (by rw [prod_update_of_mem (mem_univ _), erase_eq])
lemma HI.p2 {f : Fin 17 → Space → ℝ} {a : Fin 17 → ℝ} (h : ∀ i, HI (f i) (a i)) (d : ∀ i, Dc (f i)) {i j} (n : j ∈ univ.erase i) {b w}
    (k : HI (fun z : Space × Space => 1/(b*‖z.1-z.2‖) * (f i z.1 * f j z.2)) w) : HI (fun x => 1/(b*‖x i - x j‖) * prF f x) (w * ∏ l ∈ (univ.erase i).erase j, a l) := by
  obtain ⟨g,-,g1,-⟩ := ex_g
  --> g : Space → ℝ;  g1 : HI g 1
  have I := (Dc.prF d).coub b n
  --> I : Integrable (fun x => 1 / (b * ‖x i - x j‖) * prF f x) volume
  have e := (ne_of_mem_erase n).symm
  --> e : i ≠ j
  refine ⟨I,((HI.mk I rfl).sl2 g1 e).eq (((HI.p1 (f := update f j g) (a := update a j 1) (fun l => by by_cases e : l = j <;> simp [e,h,g1]) g1 i).cm w).cg (fun _ => rfl) ?_) fun x => ?_⟩
  --> ⊢ w * (1 * ∏ l ∈ univ.erase i, update a j 1 l) = w * ∏ l ∈ (univ.erase i).erase j, a l
  · rw [prod_update_of_mem n, ← erase_eq]; /-> ⊢ w * (1 * (1 * ∏ x ∈ (univ.erase i).erase j, a x)) = w * ∏ l ∈ (univ.erase i).erase j, a l -/ ring
  --> x : Cf
  --> ⊢ (∫ (y : Space) (z : Space), 1 / (b * ‖update (update x i y) j z i - update (update x i y) j z j‖) * prF f (update (update x i y) j z)) * g (x j) * g (x i) = w * (g (x i) * ∏ l ∈ univ.erase i, update f j g l (x l))
  have p (y z) : prF f (update (update x i y) j z) = f i y * f j z * ∏ l ∈ (univ.erase i).erase j, f l (x l) := by
    rw [prF, ← mul_prod_erase _ _ (mem_univ i), ← mul_prod_erase _ _ n, ← mul_assoc]; congr 1; /-> ⊢ f i (update (update x i y) j z i) * f j (update (update x i y) j z j) = f i y * f j z -/ simp [e]
    --> ⊢ ∏ x_1 ∈ (univ.erase i).erase j, f x_1 (update (update x i y) j z x_1) = …
    exact prod_congr rfl fun l h => by simp at h; /-> l : Fin 17;  h : ¬l = j ∧ ¬l = i  ⊢ f l (update (update x i y) j z l) = f l (x l) -/ simp [h]
  have q := k.fub.e; dsimp only at q
  --> q : ∫ (x : Space) (y : Space), 1 / (b * ‖x - y‖) * (f i x * f j y) = w
  simp only [p, update_self, update_of_ne e, ← mul_assoc _ (f i _ * _), integral_mul_const, q]
  --> ⊢ (w * ∏ l ∈ (univ.erase i).erase j, f l (x l)) * g (x j) * g (x i) = …
  rw [← mul_prod_erase _ _ n, prod_congr rfl fun l (h : l ∈ (univ.erase i).erase j) => congrFun (update_of_ne (ne_of_mem_erase h) g f) (x l), update_self]; /-> ⊢ … = w * (g (x i) * (g (x j) * ∏ l ∈ (univ.erase i).erase j, f l (x l))) -/ ring
variable {κ : Type} [Fintype κ] [DecidableEq κ]
def MM (h : κ → κ → ℝ) (W : κ → κ → κ → κ → ℝ) (E : ℝ) (k l : Fin 17 → κ) :=
  ∑ i, h (k i) (l i) * ∏ m ∈ univ.erase i, kd (k m) (l m) + 1/2 * ∑ i, ∑ j ∈ univ.erase i, W (k i) (k j) (l i) (l j) * ∏ m ∈ (univ.erase i).erase j, kd (k m) (l m) - E * ∏ m, kd (k m) (l m)
lemma tensor_pos {b E} (P : PosE b E) (hb : 0 < b) {φ : κ → Space → ℝ} (s : ∀ p, ContDiff ℝ (⊤:ℕ∞) (φ p)) (dφ : ∀ p, Dc (φ p)) (dd : ∀ p d, Dc (pd d (φ p)))
    (o : ∀ p q, HI (fun x => φ p x * φ q x) (kd p q)) {h : κ → κ → ℝ} {W : κ → κ → κ → κ → ℝ}
    (h1 : ∀ p q, HI (fun x => 1/(2*b^2) * ∑ d, pd d (φ p) x * pd d (φ q) x - VB (b*‖x‖) * (φ p x * φ q x)) (h p q))
    (h2 : ∀ p q r s, HI (fun z : Space × Space => 1/(b*‖z.1-z.2‖) * (φ p z.1 * φ r z.1 * (φ q z.2 * φ s z.2))) (W p q r s))
    (c : (Fin 17 → κ) → ℝ) (pa : ∀ i j : Fin 17, i ≠ j → (i.val < 9 ↔ j.val < 9) → ∀ k, c (k ∘ Equiv.swap i j) = -c k) : 0 ≤ ∑ k, ∑ l, c k * c l * MM h W E k l := by
  let F (k : Fin 17 → κ) := prF fun i => φ (k i)
  have sF (k) : ContDiff ℝ (⊤:ℕ∞) (F k) := contDiff_prod fun i _ => (s _).comp (by fun_prop)
  have pF (k i d x) : PD i d (F k) x = _ := prF_pd (fun i => (s (k i)).differentiable (by simp)) i d x
  --> pF : ∀ (k : Fin 17 → κ) (i : Fin 17) (d : Fin 3) (x : Cf), PD i d (F k) x = prF (update (fun i => φ (k i)) i (pd d (φ (k i)))) x
  have e (i d x) : PD i d (fun x => ∑ k, c k * F k x) x = ∑ k, c k * PD i d (F k) x := by
    rw [PD, (HasFDerivAt.fun_sum fun k _ => ((sF k).differentiable (by simp) x).hasFDerivAt.const_mul (c k)).fderiv]; /-> ⊢ (∑ i, c i • fderiv ℝ (F i) x) (Pi.single i (EuclideanSpace.single d 1)) = ∑ k, c k * PD i d (F k) x -/ simp [PD]
  have m (k l) : HI (fun x => 1/(2*b^2) * ∑ i, ∑ d, PD i d (F k) x * PD i d (F l) x + pot b E x * (F k x * F l x)) (MM h W E k l) := by
    have O (i) := o (k i) (l i)
    --> O : ∀ (i : Fin 17), HI (fun x => φ (k i) x * φ (l i) x) (kd (k i) (l i))
    refine (((HI.su fun i => HI.p1 O (h1 (k i) (l i)) i).add ((HI.su fun i => HI.sum _ fun j n => HI.p2 O (fun i => (dφ _).mul (dφ _)) n (h2 ..)).cm _)).sub ((HI.pi O).cm E)).cg (fun x => ?_) rfl
    --> x : Cf
    --> ⊢ ∑ i, (1 / (2 * b ^ 2) * ∑ d, pd d (φ (k i)) (x i) * pd d (φ (l i)) (x i) - VB (b * ‖x i‖) * (φ (k i) (x i) * φ (l i) (x i))) * ∏ l_1 ∈ univ.erase i, φ (k l_1) (x l_1) * φ (l l_1) (x l_1) + 1 / 2 * ∑ i, ∑ i_1 ∈ univ.erase i, 1 / (b * ‖x i - x i_1‖) * prF (fun i x => φ (k i) x * φ (l i) x) x - E * ∏ i, φ (k i) (x i) * φ (l i) (x i) = …
    have r (i) : (1/(2*b^2) * ∑ d, pd d (φ (k i)) (x i) * pd d (φ (l i)) (x i) - VB (b*‖x i‖) * (φ (k i) (x i) * φ (l i) (x i))) * ∏ m ∈ univ.erase i, φ (k m) (x m) * φ (l m) (x m) = 1/(2*b^2) * ∑ d, PD i d (F k) x * PD i d (F l) x - VB (b*‖x i‖) * (F k x * F l x) := by
      simp only [pF, prF_up]; simp only [F, prF, ← mul_prod_erase _ _ (mem_univ i), prod_mul_distrib, Fin.sum_univ_three]; ring
    simp only [r, sum_sub_distrib, ← mul_sum, ← sum_mul, pot]; simp only [F, prF, prod_mul_distrib]; ring
  refine (P.ext hb (ψ := fun x => ∑ k, c k * F k x) (.sum fun k _ => contDiff_const.mul (sF k)) (fun i j n z x => ?_) (.sum _ fun k => (Dc.prF fun i => dφ _).cm _) fun i d => ?_).trans_eq
    ((HI.su fun k => HI.su fun l => (m k l).cm (c k * c l)).cg (fun x => ?_) rfl).e
  --> i j : Fin 17;  n : i ≠ j;  z : ↑i < 9 ↔ ↑j < 9;  x : Fin 17 → Space
  --> ⊢ (fun x => ∑ k, c k * F k x) (x ∘ ⇑(Equiv.swap i j)) = -(fun x => ∑ k, c k * F k x) x
  · dsimp only; rw [← sum_neg_distrib]; refine (Fintype.sum_bijective (· ∘ Equiv.swap i j) (Equiv.bijective _).comp_right _ _ fun k => ?_).symm
    --> k : Fin 17 → κ
    --> ⊢ -(c k * F k x) = c (k ∘ ⇑(Equiv.swap i j)) * F (k ∘ ⇑(Equiv.swap i j)) (x ∘ ⇑(Equiv.swap i j))
    rw [pa i j n z, neg_mul]; congr 2; /-> ⊢ F k x = F (k ∘ ⇑(Equiv.swap i j)) (x ∘ ⇑(Equiv.swap i j)) -/ exact (Equiv.prod_comp (.swap i j) fun i => φ (k i) (x i)).symm
  --> i : Fin 17;  d : Fin 3  ⊢ Dc (PD i d fun x => ∑ k, c k * F k x)
  · refine (Dc.sum _ fun k => ((Dc.prF fun l => ?_).cg fun x => (pF ..).symm).cm _).cg fun x => (e ..).symm
    --> k : Fin 17 → κ;  l : Fin 17  ⊢ Dc (update (fun i => φ (k i)) i (pd d (φ (k i))) l)
    by_cases e : l = i <;> simp [e, dd, dφ]
  --> x : Cf
  --> ⊢ ∑ i, ∑ i_1, c i * c i_1 * (1 / (2 * b ^ 2) * ∑ i_2, ∑ d, PD i_2 d (F i) x * PD i_2 d (F i_1) x + pot b E x * (F i x * F i_1 x)) = enF b E (fun x => ∑ k, c k * F k x) x
  · simp only [enF, e, sq (∑ _, _), sum_mul_sum, mul_add, sum_add_distrib]; simp only [mul_sum]; congr 1; rw [sc4]; scr; scr
lemma MM_p (h : κ → κ → ℝ) (W E k l) (σ : Equiv.Perm (Fin 17)) : MM h W E (k ∘ σ) (l ∘ σ) = MM h W E k l := by
  unfold MM; refine congrArg₂ _ (congrArg₂ _ ?_ (congrArg _ ?_)) (congrArg _ ?_)
  --> ⊢ ∑ i, h ((k ∘ ⇑σ) i) ((l ∘ ⇑σ) i) * ∏ m ∈ univ.erase i, kd ((k ∘ ⇑σ) m) ((l ∘ ⇑σ) m) = ∑ i, h (k i) (l i) * ∏ m ∈ univ.erase i, kd (k m) (l m)
  · exact sum_equiv σ (by simp) fun i _ => congrArg _ (prod_equiv σ (by simp) fun _ _ => rfl)
  --> ⊢ ∑ i, ∑ j ∈ univ.erase i, W ((k ∘ ⇑σ) i) ((k ∘ ⇑σ) j) ((l ∘ ⇑σ) i) ((l ∘ ⇑σ) j) * ∏ m ∈ (univ.erase i).erase j, kd ((k ∘ ⇑σ) m) ((l ∘ ⇑σ) m) = ∑ i, ∑ j ∈ univ.erase i, W (k i) (k j) (l i) (l j) * ∏ m ∈ (univ.erase i).erase j, kd (k m) (l m)
  · exact sum_equiv σ (by simp) fun i _ => sum_equiv σ (by simp) fun j _ => congrArg _ (prod_equiv σ (by simp) fun _ _ => rfl)
  --> ⊢ ∏ m, kd ((k ∘ ⇑σ) m) ((l ∘ ⇑σ) m) = ∏ m, kd (k m) (l m)
  · exact prod_equiv σ (by simp) fun _ _ => rfl
lemma sum_pp {n} (σ : Equiv.Perm (Fin n)) (f : (Fin n → κ) → (Fin n → κ) → ℝ) : ∑ k : Fin n → κ, ∑ l : Fin n → κ, f (k ∘ σ) (l ∘ σ) = ∑ k, ∑ l, f k l :=
  Fintype.sum_bijective (· ∘ σ) σ.bijective.comp_right _ _ fun k => Fintype.sum_bijective (· ∘ σ) σ.bijective.comp_right _ _ fun _ => rfl
variable {V : Type} [NormedAddCommGroup V] [InnerProductSpace ℝ V]
lemma prod_er {n} (f : Fin (n+1) → ℝ) : ∏ m ∈ univ.erase 0, f m = ∏ m : Fin n, f m.succ := by rw [Fin.univ_succ, erase_cons, prod_map]; /-> ⊢ ∏ x, f ({ toFun := Fin.succ, inj' := ⋯ } x) = ∏ m, f m.succ -/ rfl
lemma prod_er2 {n} (f : Fin (n+2) → ℝ) : ∏ m ∈ (univ.erase 0).erase 1, f m = ∏ m : Fin n, f m.succ.succ := by
  rw [← filter_ne' _ 1, prod_filter, prod_er, Fin.prod_univ_succ]; /-> ⊢ ((if Fin.succ 0 ≠ 1 then f (Fin.succ 0) else 1) * ∏ i, if i.succ.succ ≠ 1 then f i.succ.succ else 1) = ∏ m, f m.succ.succ -/ simp [Fin.succ_succ_ne_one]
lemma red1 (A : CAR κ V) {n : ℕ} {Ψ m} (N : Ψ ∈ A.Ev (fun _ => 1) m) (e : m = n+1) (h : κ → κ → ℝ) (i : Fin (n+1)) :
    ∑ k, ∑ l, ⟪A.am k Ψ, A.am l Ψ⟫ * (h (k i) (l i) * ∏ m ∈ univ.erase i, kd (k m) (l m)) = n.factorial * ∑ p, ∑ q, h p q * ⟪A.b p Ψ, A.b q Ψ⟫ := by
  trans ∑ k, ∑ l, ⟪A.am k Ψ, A.am l Ψ⟫ * (h (k 0) (l 0) * ∏ m ∈ univ.erase (0 : Fin (n+1)), kd (k m) (l m))
  --> ⊢ … = ∑ k, ∑ l, ⟪(A.am k) Ψ, (A.am l) Ψ⟫ * (h (k 0) (l 0) * ∏ m ∈ univ.erase 0, kd (k m) (l m))
  · rw [← sum_pp (.swap i 0)]; sc; rw [A.am_p]; congr 2; simp; simp; /-> x✝³ : Fin (n + 1) → κ;  x✝² : x✝³ ∈ univ;  x✝¹ : Fin (n + 1) → κ;  x✝ : x✝¹ ∈ univ  ⊢ ∏ x ∈ univ.erase i, kd (x✝³ ((Equiv.swap i 0) x)) (x✝¹ ((Equiv.swap i 0) x)) = ∏ m ∈ univ.erase 0, kd (x✝³ m) (x✝¹ m) -/ exact prod_equiv (.swap i 0) (by simp [Equiv.swap_apply_eq_iff]) fun _ _ => rfl
  --> ⊢ ∑ k, ∑ l, ⟪(A.am k) Ψ, (A.am l) Ψ⟫ * (h (k 0) (l 0) * ∏ m ∈ univ.erase 0, kd (k m) (l m)) = …
  simp only [sum_fcons, prod_er, Fin.cons_zero, Fin.cons_succ, A.am_c, kd_pi, mul_sum]; refine sum_congr rfl fun p _ => ?_; rw [sum_comm]; sc
  --> p : κ;  x✝² : p ∈ univ;  x✝¹ : κ;  x✝ : x✝¹ ∈ univ
  --> ⊢ ∑ x, ∑ x_1, ⟪(A.am x) ((A.b p) Ψ), (A.am x_1) ((A.b x✝¹) Ψ)⟫ * (h p x✝¹ * kd (fun i => x i) fun i => x_1 i) = ↑n.factorial * (h p x✝¹ * ⟪(A.b p) Ψ, (A.b x✝¹) Ψ⟫)
  simp [kd, ← sum_mul, A.am_i n (CAR.evb N _) (by linarith)]; /-> ⊢ ↑n.factorial * ⟪(A.b p) Ψ, (A.b x✝¹) Ψ⟫ * h p x✝¹ = ↑n.factorial * (h p x✝¹ * ⟪(A.b p) Ψ, (A.b x✝¹) Ψ⟫) -/ ring
lemma red2 (A : CAR κ V) {n : ℕ} {Ψ m} (N : Ψ ∈ A.Ev (fun _ => 1) m) (e : m = n+2) (W : κ → κ → κ → κ → ℝ) (i j : Fin (n+2)) (ne : j ≠ i) :
    ∑ k, ∑ l, ⟪A.am k Ψ, A.am l Ψ⟫ * (W (k i) (k j) (l i) (l j) * ∏ m ∈ (univ.erase i).erase j, kd (k m) (l m)) = n.factorial * ∑ p, ∑ q, ∑ r, ∑ s, W p q r s * ⟪A.b q (A.b p Ψ), A.b s (A.b r Ψ)⟫ := by
  obtain ⟨σ,a,b⟩ : ∃ σ : Equiv.Perm (Fin (n+2)), σ i = 0 ∧ σ j = 1 := ⟨(Equiv.swap i 0).trans (.swap (Equiv.swap i 0 j) 1),by simp; exact Equiv.swap_apply_of_ne_of_ne (Ne.symm (by simpa [Equiv.swap_apply_eq_iff])) (by simp),by simp⟩
  trans ∑ k, ∑ l, ⟪A.am k Ψ, A.am l Ψ⟫ * (W (k 0) (k 1) (l 0) (l 1) * ∏ m ∈ (univ.erase (0 : Fin (n+2))).erase 1, kd (k m) (l m))
  --> ⊢ … = ∑ k, ∑ l, ⟪(A.am k) Ψ, (A.am l) Ψ⟫ * (W (k 0) (k 1) (l 0) (l 1) * ∏ m ∈ (univ.erase 0).erase 1, kd (k m) (l m))
  · rw [← sum_pp σ]; sc; rw [A.am_p]; simp only [comp, a, b]; congr 2; /-> x✝³ : Fin (n + 2) → κ;  x✝² : x✝³ ∈ univ;  x✝¹ : Fin (n + 2) → κ;  x✝ : x✝¹ ∈ univ  ⊢ ∏ x ∈ (univ.erase i).erase j, kd (x✝³ (σ x)) (x✝¹ (σ x)) = ∏ m ∈ (univ.erase 0).erase 1, kd (x✝³ m) (x✝¹ m) -/ exact prod_equiv σ (by rw [← a, ← b]; simp) fun _ _ => rfl
  --> ⊢ ∑ k, ∑ l, ⟪(A.am k) Ψ, (A.am l) Ψ⟫ * (W (k 0) (k 1) (l 0) (l 1) * ∏ m ∈ (univ.erase 0).erase 1, kd (k m) (l m)) = …
  simp only [sum_fcons, prod_er2, Fin.cons_zero, Fin.cons_one, Fin.cons_succ, A.am_c, kd_pi, mul_sum]; refine sum_congr rfl fun p _ => sum_congr rfl fun q _ => ?_; rw [← sc3]; sc
  --> p : κ;  x✝⁵ : p ∈ univ;  q : κ;  x✝⁴ : q ∈ univ;  x✝³ : κ;  x✝² : x✝³ ∈ univ;  x✝¹ : κ
  --> x✝ : x✝¹ ∈ univ
  --> ⊢ ∑ k, ∑ x, ⟪(A.am k) ((A.b q) ((A.b p) Ψ)), (A.am x) ((A.b x✝¹) ((A.b x✝³) Ψ))⟫ * (W p q x✝³ x✝¹ * kd (fun i => k i) fun i => x i) = ↑n.factorial * (W p q x✝³ x✝¹ * ⟪(A.b q) ((A.b p) Ψ), (A.b x✝¹) ((A.b x✝³) Ψ)⟫)
  simp [kd, ← sum_mul, A.am_i n (CAR.evb (CAR.evb N _) _) (by linarith)]; /-> ⊢ ↑n.factorial * … * W p q x✝³ x✝¹ = ↑n.factorial * (W p q x✝³ x✝¹ * ⟪(A.b q) ((A.b p) Ψ), (A.b x✝¹) ((A.b x✝³) Ψ)⟫) -/ ring
lemma fock_pos [FiniteDimensional ℝ V] {h : κ → κ → ℝ} {W E}
    (P : ∀ c : (Fin 17 → κ) → ℝ, (∀ i j : Fin 17, i ≠ j → (i.val < 9 ↔ j.val < 9) → ∀ k, c (k ∘ Equiv.swap i j) = -c k) → 0 ≤ ∑ k, ∑ l, c k * c l * MM h W E k l)
    (A : CAR (κ × Fin 2) V) {Ψ} (n0 : Ψ ∈ A.Ev (fun x => kd x.2 0) 9) (n1 : Ψ ∈ A.Ev (fun x => kd x.2 1) 8) :
    E * ⟪Ψ,Ψ⟫ ≤ ∑ p, ∑ q, h p q * ∑ s, ⟪A.b (p,s) Ψ, A.b (q,s) Ψ⟫ + (∑ p, ∑ q, ∑ r, ∑ s, W p q r s * ∑ a, ∑ b, ⟪A.b (q,b) (A.b (p,a) Ψ), A.b (s,b) (A.b (r,a) Ψ)⟫)/2 := by
  have k2 (s : Fin 2) : kd s 0 + kd s 1 = 1 := by fin_cases s <;> simp [kd]
  have N : Ψ ∈ A.Ev (fun _ => 1) (9+8) := by
    rw [CAR.ev] at *; simp only [add_smul, ← n0, ← n1, ← sum_add_distrib]; /-> n0 : ∑ x, kd x.2 0 • (A.c x) ((A.b x) Ψ) = 9 • Ψ;  n1 : ∑ x, kd x.2 1 • (A.c x) ((A.b x) Ψ) = 8 • Ψ  ⊢ ∑ x, 1 • (A.c x) ((A.b x) Ψ) = ∑ x, (kd x.2 0 • (A.c x) ((A.b x) Ψ) + kd x.2 1 • (A.c x) ((A.b x) Ψ)) -/ simp only [← add_smul, k2]
  --> N : Ψ ∈ A.Ev (fun x => 1) (9 + 8)
  have a (σ : Fin 17 → Fin 2) : 0 ≤ ∑ k : Fin 17 → κ, ∑ l : Fin 17 → κ, ⟪A.am (fun i => (k i, σ i)) Ψ, A.am (fun i => (l i, σ i)) Ψ⟫ * MM h W E k l := by
    by_cases c : ∑ i, kd (σ i) 0 = 9
    --> c : ∑ i, kd (σ i) 0 = 9
    · have e : {i : Fin 17 // i.val < 9} ≃ {i // σ i = 0} := Fintype.equivOfCardEq (by
        --> ⊢ Fintype.card { i // ↑i < 9 } = Fintype.card { i // σ i = 0 }
        rw [Fintype.card_subtype, Fintype.card_subtype]; simp only [kd, sum_boole] at c; norm_cast at c; rw [c]; /-> c : #{x | σ x = 0} = 9  ⊢ #{x | ↑x < 9} = 9 -/ decide)
      rw [← sum_pp e.extendSubtype.symm]; simp only [MM_p, ← A.am_p e.extendSubtype (fun i => (_, σ i))]
      --> ⊢ 0 ≤ ∑ x, ∑ x_1, ⟪(A.am ((fun i => ((x ∘ ⇑(Equiv.symm e.extendSubtype)) i, σ i)) ∘ ⇑e.extendSubtype)) Ψ, (A.am ((fun i => ((x_1 ∘ ⇑(Equiv.symm e.extendSubtype)) i, σ i)) ∘ ⇑e.extendSubtype)) Ψ⟫ * MM h W E x x_1
      simp only [comp_def, Equiv.symm_apply_apply, ← (stdOrthonormalBasis ℝ V).sum_inner_mul_inner (A.am _ _) (A.am _ _), sum_mul]; rw [sc3]
      --> ⊢ 0 ≤ ∑ k, ∑ i, ∑ j, ⟪(A.am fun x => (i x, σ (e.extendSubtype x))) Ψ, (stdOrthonormalBasis ℝ V) k⟫ * ⟪(stdOrthonormalBasis ℝ V) k, (A.am fun x => (j x, σ (e.extendSubtype x))) Ψ⟫ * MM h W E i j
      refine sum_nonneg fun m _ => (P (fun k => ⟪stdOrthonormalBasis ℝ V m, A.am (fun i => (k i, σ (e.extendSubtype i))) Ψ⟫) fun i j n z k => ?_).trans_eq (by sc; rw [real_inner_comm])
      --> m : Fin (Module.finrank ℝ V);  x✝ : m ∈ univ;  i j : Fin 17;  n : i ≠ j;  z : ↑i < 9 ↔ ↑j < 9
      --> k : Fin 17 → κ
      --> ⊢ ⟪(stdOrthonormalBasis ℝ V) m, (A.am fun i_1 => ((k ∘ ⇑(Equiv.swap i j)) i_1, σ (e.extendSubtype i_1))) Ψ⟫ = -⟪(stdOrthonormalBasis ℝ V) m, (A.am fun i => (k i, σ (e.extendSubtype i))) Ψ⟫
      rw [← inner_neg_right, ← A.am_s _ i j n]; congr 3; funext l
      --> l : Fin 17
      --> ⊢ ((k ∘ ⇑(Equiv.swap i j)) l, σ (e.extendSubtype l)) = ((fun i => (k i, σ (e.extendSubtype i))) ∘ ⇑(Equiv.swap i j)) l
      have : σ (e.extendSubtype i) = σ (e.extendSubtype j) := by
        have := e.extendSubtype_mem i; have := e.extendSubtype_mem j; have := e.extendSubtype_not_mem i; have := e.extendSubtype_not_mem j; /-> this✝² : ↑i < 9 → σ (e.extendSubtype i) = 0;  this✝¹ : ↑j < 9 → σ (e.extendSubtype j) = 0;  this✝ : ¬↑i < 9 → ¬σ (e.extendSubtype i) = 0;  this : ¬↑j < 9 → ¬σ (e.extendSubtype j) = 0 -/ omega
      simp only [comp, Equiv.swap_apply_def]; /-> ⊢ (k (if l = i then j else if l = j then i else l), σ (e.extendSubtype l)) = (k (if l = i then j else if l = j then i else l), σ (e.extendSubtype (if l = i then j else if l = j then i else l))) -/ split_ifs with p q <;> simp only [*]
    --> c : ¬∑ i, kd (σ i) 0 = 9
    have z (k : Fin 17 → κ) : A.am (fun i => (k i, σ i)) Ψ = 0 := by
      have t : ∑ i, (kd (σ i) 0 + kd (σ i) 1) = 17 := by simp [k2]
      rw [sum_add_distrib] at t
      --> t : ∑ x, kd (σ x) 0 + ∑ x, kd (σ x) 1 = 17
      by_contra n
      --> n : ¬(A.am fun i => (k i, σ i)) Ψ = 0  ⊢ False
      have q {s m} (H : Ψ ∈ A.Ev (fun x => kd x.2 s) m) : 0 ≤ m - ∑ i, kd (σ i) s := nonneg_of_mul_nonneg_left ((sum_nonneg fun x _ => mul_nonneg (by unfold kd; positivity) real_inner_self_nonneg).trans_eq (CAR.evi (A.am_e (fun i => (k i, σ i)) H) _)) (real_inner_self_pos.2 n)
      exact c (by linarith [q n0, q n1])
    simp only [z, inner_zero_left, zero_mul, sum_const_zero, le_rfl]
  let h' (p q : κ × Fin 2) := h p.1 q.1 * kd p.2 q.2
  let W' (p q r s : κ × Fin 2) := W p.1 q.1 r.1 s.1 * kd p.2 r.2 * kd q.2 s.2
  have m (k l : Fin 17 → κ) (σ τ : Fin 17 → Fin 2) : MM h' W' E (fun i => (k i, σ i)) (fun i => (l i, τ i)) = MM h W E k l * kd σ τ := by
    have e (a b : κ) (s t : Fin 2) : kd (a,s) (b,t) = kd a b * kd s t := by simp only [kd]; /-> ⊢ (if (a, s) = (b, t) then 1 else 0) = (if a = b then 1 else 0) * if s = t then 1 else 0 -/ grind
    rw [← kd_pi]; simp only [MM, h', W', e, prod_mul_distrib, sub_mul, add_mul, mul_assoc, sum_mul]; congr 2
    --> ⊢ ∑ x, h (k x) (l x) * (kd (σ x) (τ x) * ((∏ x ∈ univ.erase x, kd (k x) (l x)) * ∏ x ∈ univ.erase x, kd (σ x) (τ x))) = ∑ x, h (k x) (l x) * ((∏ x ∈ univ.erase x, kd (k x) (l x)) * ∏ x, kd (σ x) (τ x))
    · refine sum_congr rfl fun i hi => ?_; rw [← mul_prod_erase _ _ hi]; /-> i : Fin 17;  hi : i ∈ univ  ⊢ h (k i) (l i) * (kd (σ i) (τ i) * ((∏ x ∈ univ.erase i, kd (k x) (l x)) * ∏ x ∈ univ.erase i, kd (σ x) (τ x))) = h (k i) (l i) * ((∏ x ∈ univ.erase i, kd (k x) (l x)) * (kd (σ i) (τ i) * ∏ x ∈ univ.erase i, kd (σ x) (τ x))) -/ ring
    --> ⊢ 1 / 2 * ∑ x, ∑ x_1 ∈ univ.erase x, W (k x) (k x_1) (l x) (l x_1) * (kd (σ x) (τ x) * (kd (σ x_1) (τ x_1) * ((∏ x ∈ (univ.erase x).erase x_1, kd (k x) (l x)) * ∏ x ∈ (univ.erase x).erase x_1, kd (σ x) (τ x)))) = 1 / 2 * ∑ x, ∑ x_1 ∈ univ.erase x, W (k x) (k x_1) (l x) (l x_1) * ((∏ x ∈ (univ.erase x).erase x_1, kd (k x) (l x)) * ∏ x, kd (σ x) (τ x))
    · refine congrArg _ (sum_congr rfl fun i hi => sum_congr rfl fun j hj => ?_); rw [← mul_prod_erase _ _ hi, ← mul_prod_erase _ _ hj]; /-> i : Fin 17;  hi : i ∈ univ;  j : Fin 17;  hj : j ∈ univ.erase i  ⊢ W (k i) (k j) (l i) (l j) * (kd (σ i) (τ i) * (kd (σ j) (τ j) * ((∏ x ∈ (univ.erase i).erase j, kd (k x) (l x)) * ∏ x ∈ (univ.erase i).erase j, kd (σ x) (τ x)))) = W (k i) (k j) (l i) (l j) * ((∏ x ∈ (univ.erase i).erase j, kd (k x) (l x)) * (kd (σ i) (τ i) * (kd (σ j) (τ j) * ∏ x ∈ (univ.erase i).erase j, kd (σ x) (τ x)))) -/ ring
  have sp {n} (f : (Fin n → κ × Fin 2) → ℝ) : ∑ k, f k = ∑ σ : Fin n → Fin 2, ∑ k : Fin n → κ, f fun i => (k i, σ i) := by
    rw [← (Equiv.arrowProdEquivProdArrow _ _ _).symm.sum_comp, Fintype.sum_prod_type_right]; /-> ⊢ ∑ y, ∑ x, f ((Equiv.arrowProdEquivProdArrow (Fin n) (fun i => κ) fun i => Fin 2).symm (x, y)) = ∑ σ, ∑ k, f fun i => (k i, σ i) -/ rfl
  have b : 0 ≤ ∑ k, ∑ l, ⟪A.am k Ψ, A.am l Ψ⟫ * MM h' W' E k l := by
    rw [sp]; refine sum_nonneg fun σ _ => (a σ).trans_eq (sum_congr rfl fun k _ => ?_)
    --> σ : Fin 17 → Fin 2;  x✝¹ : σ ∈ univ;  k : Fin 17 → κ;  x✝ : k ∈ univ
    --> ⊢ ∑ l, ⟪(A.am fun i => (k i, σ i)) Ψ, (A.am fun i => (l i, σ i)) Ψ⟫ * MM h W E k l = ∑ l, ⟪(A.am fun i => (k i, σ i)) Ψ, (A.am l) Ψ⟫ * MM h' W' E (fun i => (k i, σ i)) l
    rw [sp, sum_comm]; sc; simp only [m]; /-> x✝ : x✝¹ ∈ univ  ⊢ ⟪(A.am fun i => (k i, σ i)) Ψ, (A.am fun i => (x✝¹ i, σ i)) Ψ⟫ * MM h W E k x✝¹ = ∑ x, ⟪(A.am fun i => (k i, σ i)) Ψ, (A.am fun i => (x✝¹ i, x i)) Ψ⟫ * (MM h W E k x✝¹ * kd σ x) -/ simp only [kd, mul_ite, mul_zero, mul_one, sum_ite_eq, mem_univ, if_true]
  have r0 : ∑ k : Fin 17 → κ × Fin 2, ∑ l, ⟪A.am k Ψ, A.am l Ψ⟫ * ∏ m, kd (k m) (l m) = _ := Eq.trans (by simp only [kd_pi]; simp only [kd, mul_ite, mul_zero, mul_one, sum_ite_eq, mem_univ, if_true]) (A.am_i 17 N (by norm_num) Ψ)
  --> r0 : ∑ k, ∑ l, ⟪(A.am k) Ψ, (A.am l) Ψ⟫ * ∏ m, kd (k m) (l m) = ↑(Nat.factorial 17) * ⟪Ψ, Ψ⟫
  simp only [MM, mul_sub, mul_add, sum_add_distrib, sum_sub_distrib, mul_left_comm _ E, mul_left_comm _ (1/2:ℝ), ← mul_sum _ _ E, ← mul_sum _ _ (1/2:ℝ), r0] at b
  --> b : 0 ≤ ∑ x, ∑ x_1, ⟪(A.am x) Ψ, (A.am x_1) Ψ⟫ * ∑ i, h' (x i) (x_1 i) * ∏ m ∈ univ.erase i, kd (x m) (x_1 m) + 1 / 2 * ∑ i, ∑ i_1, ⟪(A.am i) Ψ, (A.am i_1) Ψ⟫ * ∑ i_2, ∑ j ∈ univ.erase i_2, W' (i i_2) (i j) (i_1 i_2) (i_1 j) * ∏ m ∈ (univ.erase i_2).erase j, kd (i m) (i_1 m) - E * (↑(Nat.factorial 17) * ⟪Ψ, Ψ⟫)
  simp only [mul_sum _ _ (inner ℝ _ _)] at b
  --> b : 0 ≤ ∑ x, ∑ x_1, ∑ i, ⟪(A.am x) Ψ, (A.am x_1) Ψ⟫ * (h' (x i) (x_1 i) * …) + 1 / 2 * ∑ x, ∑ x_1, ∑ x_2, ∑ i ∈ univ.erase x_2, ⟪(A.am x) Ψ, (A.am x_1) Ψ⟫ * (W' (x x_2) (x i) (x_1 x_2) (x_1 i) * ∏ m ∈ (univ.erase x_2).erase i, kd (x m) (x_1 m)) - E * (↑(Nat.factorial 17) * ⟪Ψ, Ψ⟫)
  rw [sc3, sum_congr rfl fun i _ => red1 A (n := 16) N (by norm_num) h' i, sc3 (univ : Finset (Fin 17 → κ × Fin 2)), sum_congr rfl fun i _ => (sc3 ..).trans (sum_congr rfl fun j (hj : j ∈ univ.erase i) => red2 A (n := 15) N (by norm_num) W' i j (ne_of_mem_erase hj))] at b
  --> b : 0 ≤ ∑ i, ↑(Nat.factorial 16) * ∑ p, ∑ q, h' p q * ⟪(A.b p) Ψ, (A.b q) Ψ⟫ + 1 / 2 * ∑ i, ∑ j ∈ univ.erase i, ↑(Nat.factorial 15) * ∑ p, ∑ q, ∑ r, ∑ s, W' p q r s * ⟪(A.b q) ((A.b p) Ψ), (A.b s) ((A.b r) Ψ)⟫ - E * (↑(Nat.factorial 17) * ⟪Ψ, Ψ⟫)
  have e1 : ∑ p, ∑ q, h' p q * ⟪A.b p Ψ, A.b q Ψ⟫ = ∑ p, ∑ q, h p q * ∑ s, ⟪A.b (p,s) Ψ, A.b (q,s) Ψ⟫ := by
    simp only [Fintype.sum_prod_type, Fin.sum_univ_two, ← sum_add_distrib]; sc; simp [h', kd]; /-> x✝³ : κ;  x✝² : x✝³ ∈ univ;  x✝¹ : κ;  x✝ : x✝¹ ∈ univ  ⊢ h x✝³ x✝¹ * ⟪(A.b (x✝³, 0)) Ψ, (A.b (x✝¹, 0)) Ψ⟫ + h x✝³ x✝¹ * ⟪(A.b (x✝³, 1)) Ψ, (A.b (x✝¹, 1)) Ψ⟫ = h x✝³ x✝¹ * (⟪(A.b (x✝³, 0)) Ψ, (A.b (x✝¹, 0)) Ψ⟫ + ⟪(A.b (x✝³, 1)) Ψ, (A.b (x✝¹, 1)) Ψ⟫) -/ ring
  have e2 : ∑ p, ∑ q, ∑ r, ∑ s, W' p q r s * ⟪A.b q (A.b p Ψ), A.b s (A.b r Ψ)⟫ = ∑ p, ∑ q, ∑ r, ∑ s, W p q r s * ∑ a, ∑ b, ⟪A.b (q,b) (A.b (p,a) Ψ), A.b (s,b) (A.b (r,a) Ψ)⟫ := by
    simp only [Fintype.sum_prod_type, Fin.sum_univ_two, ← sum_add_distrib]; sc; simp [W', kd]; /-> x✝⁷ : κ;  x✝⁶ : x✝⁷ ∈ univ;  x✝⁵ : κ;  x✝⁴ : x✝⁵ ∈ univ;  x✝³ : κ;  x✝² : x✝³ ∈ univ;  x✝¹ : κ;  x✝ : x✝¹ ∈ univ  ⊢ (long) -/ ring
  rw [e1,e2] at b
  --> b : 0 ≤ ∑ i, ↑(Nat.factorial 16) * ∑ p, ∑ q, h p q * ∑ s, ⟪(A.b (p, s)) Ψ, (A.b (q, s)) Ψ⟫ + 1 / 2 * ∑ i, ∑ j ∈ univ.erase i, ↑(Nat.factorial 15) * ∑ p, ∑ q, ∑ r, ∑ s, W p q r s * ∑ a, ∑ b, ⟪(A.b (q, b)) ((A.b (p, a)) Ψ), (A.b (s, b)) ((A.b (r, a)) Ψ)⟫ - E * (↑(Nat.factorial 17) * ⟪Ψ, Ψ⟫)
  simp only [sum_const, card_erase_of_mem (mem_univ _), card_univ, Fintype.card_fin, nsmul_eq_mul, Nat.factorial, Nat.reduceSucc, Nat.reduceMul, Nat.reduceSub, Nat.cast_ofNat] at b
  --> b : 0 ≤ ↑(16 + 1) * (20922789888000 * …) + 1 / 2 * (↑(15 + 2) * (↑(15 + 2 - 1) * (1307674368000 * …))) - E * (355687428096000 * ⟪Ψ, Ψ⟫)
  linarith

-- Left out here: 6 repetitive declarations (f_ex1, f_ex2, f_size, …, f_rg).
end
lemma f_par [h : Fact Facts] : (((0 : ℝ) ≤ (Numerics.«be»)) ∧ (((0.5 : ℝ) ≤ (Numerics.«sh_»)) ∧ ((Numerics.«sh_») < (1 : ℝ)))) := h.out.2.2.2.2.2.2.1

-- Left out here: 11 repetitive declarations (f_wv, f_oc, f_gs, …, f_nr).
lemma f_even [h : Fact Facts] : (((Numerics.«nJ») % (2 : ℕ)) = (0 : ℕ)) := h.out.2.2.2.2.2.2.2.2.2.2.2.2.2.2.2.2.2.2.1

-- Left out here: 20 repetitive declarations (f_rec, f_orth, f_kcl, …, f_up).
lemma LK {ι} (S : Finset ι) (k : ℕ) (el : ℕ → ι) (ps : ι → ℕ) (F : ι → ℝ) (h : ∀ j < k, el j ∈ S ∧ ps (el j) = j) (g : ∀ p ∈ S, F p ≠ 0 → ps p < k ∧ el (ps p) = p) : ∑ p ∈ S, F p = ∑ j ∈ range k, F (el j) :=
  (sum_of_injOn el (fun a ha b hb e => by rw [← (h a (by simpa using ha)).2, e, (h b (by simpa using hb)).2]) (fun a ha => (h a (by simpa using ha)).1) (fun p hp n => by by_contra c; exact n ⟨ps p,by simpa using g p hp c⟩) fun _ _ => rfl).symm
lemma sr {n : ℕ} {f g : ℕ → ℝ} (h : ∀ i < n, f i = g i) : ∑ i ∈ range n, f i = ∑ i ∈ range n, g i := sum_congr rfl fun i k => h i (mem_range.1 k)
lemma sr0 {n : ℕ} {f : ℕ → ℝ} (h : ∀ i < n, f i = 0) : ∑ i ∈ range n, f i = 0 := sum_eq_zero fun i k => h i (mem_range.1 k)
lemma srl {n : ℕ} {f g : ℕ → ℝ} (h : ∀ i < n, f i ≤ g i) : ∑ i ∈ range n, f i ≤ ∑ i ∈ range n, g i := sum_le_sum fun i k => h i (mem_range.1 k)
lemma sr1 {n k : ℕ} {f : ℕ → ℝ} (hk : k < n) (h : ∀ i < n, i ≠ k → f i = 0) : ∑ i ∈ range n, f i = f k := sum_eq_single_of_mem k (mem_range.2 hk) fun i k => h i (mem_range.1 k)
macro "mr" h:term:max : term => `(Finset.mem_range.1 $h)
def mg (α : MI) (x : Space) := mo α x * gau (1/2) x
lemma mg_pg (α) : mg α = pg (fun d => .X^α d) (1/2) := by funext x; /-> x : Space  ⊢ mg α x = pg (fun d => Polynomial.X ^ α d) (1 / 2) x -/ simp [pg_eq, mg, mo]
lemma Dc.mg (α) : Dc (mg α) := (Md.mo α).dc (.gau one_half_pos)
lemma mg_mul (α β x) : mg α x * mg β x = mo (α+β) x * gau 1 x := by rw [mg, mg, mul_mul_mul_comm, gau_mul, mo_add, add_halves]
namespace Numerics
def X (s i : ℕ) : MI := fun d => ex s i d
def ID (α : MI) := idx (α 0) (α 1) (α 2)
def In (s D : ℕ) (α : MI) := cl (α 0) (α 1) (α 2) = s ∧ α 0 + α 1 + α 2 ≤ D
instance (s D α) : Decidable (In s D α) := by unfold In; /-> ⊢ Decidable (cl (α 0) (α 1) (α 2) = s ∧ α 0 + α 1 + α 2 ≤ D) -/ infer_instance
lemma X0 (s i) : ex s i 0 = X s i 0 := id rfl
lemma X1 (s i) : ex s i 1 = X s i 1 := id rfl
lemma X2 (s i) : ex s i 2 = X s i 2 := id rfl
lemma de_eq (s i) : de s i = X s i 0 + X s i 1 + X s i 2 := id rfl
lemma xr8 (s t) : xr s t < 8 := by unfold xr; omega
lemma cl_add (a b c d e f) : cl (a+d) (b+e) (c+f) = xr (cl a b c) (cl d e f) := by
  unfold cl; rw [Nat.add_mod a, Nat.add_mod b, Nat.add_mod c]
  --> ⊢ (a % 2 + d % 2) % 2 + 2 * ((b % 2 + e % 2) % 2) + 4 * ((c % 2 + f % 2) % 2) = xr (a % 2 + 2 * (b % 2) + 4 * (c % 2)) (d % 2 + 2 * (e % 2) + 4 * (f % 2))
  have : ∀ a < 2, ∀ b < 2, ∀ c < 2, ∀ d < 2, ∀ e < 2, ∀ f < 2, (a+d)%2+2*((b+e)%2)+4*((c+f)%2) = xr (a+2*b+4*c) (d+2*e+4*f) := by
    intro a _ b _; /-> a✝¹ : a < 2;  a✝ : b < 2 -/ interval_cases a <;> interval_cases b <;> decide
  apply this <;> omega
lemma cl8 (a b c) : cl a b c < 8 := by unfold cl; /-> ⊢ a % 2 + 2 * (b % 2) + 4 * (c % 2) < 8 -/ omega
lemma xr_inj : ∀ s < 8, ∀ t < 8, ∀ u < 8, xr s t = xr s u ↔ t = u := by decide
lemma gs_pos (w) : 0 < gs w := by unfold gs; /-> ⊢ 0 < if w = 0 then 0.5 else ↑(if w = 1 then 1 else 2) -/ positivity
lemma gs0 : gs 0 = 1/2 := by norm_num [gs]
lemma gs1 : gs 1 = 1 := by norm_num [gs]
lemma gs2 : gs 2 = 2 := by norm_num [gs]
lemma gm_eq (w) : ∀ n, gm w n = GM (gs w) n
  | 0 => by rw [gm, GM_0]; /-> ⊢ (if 0 = 0 then √(Real.pi / gs w) else if 0 = 1 then 0 else ↑(0 - 1) * gm w (0 - 2) / (2 * gs w)) = √(Real.pi / gs w) -/ rfl
  | 1 => by rw [gm, GM_odd rfl]; /-> ⊢ (if 1 = 0 then √(Real.pi / gs w) else if 1 = 1 then 0 else ↑(1 - 1) * gm w (1 - 2) / (2 * gs w)) = 0 -/ rfl
  | n+2 => by
    --> ⊢ gm w (n + 2) = GM (gs w) (n + 2)
    have := GM_rec (gs_pos w) (n+1); have p := gs_pos w
    --> this : 2 * gs w * GM (gs w) (n + 1 + 1) = ↑(n + 1) * GM (gs w) (n + 1 - 1);  p : 0 < gs w
    rw [gm]; simp [gm_eq w n] at this ⊢; rw [← this]; /-> this : 2 * gs w * GM (gs w) (n + 1 + 1) = (↑n + 1) * GM (gs w) n  ⊢ 2 * gs w * GM (gs w) (n + 1 + 1) / (2 * gs w) = GM (gs w) (n + 2) -/ field_simp
lemma tk_eq {s} (h : 0 < s) (r n) : tk s r n = TK s r (2*n+1) := by
  apply mul_left_cancel₀ (show 2*s ≠ 0 by positivity)
  --> ⊢ 2 * s * tk s r n = 2 * s * TK s r (2 * n + 1)
  induction n with
  --> ⊢ 2 * s * tk s r 0 = 2 * s * TK s r (2 * 0 + 1)
  | zero => rw [TK_rec h, tk]; simp [g1]; /-> ⊢ 2 * s * (Real.exp (-(s * r ^ 2)) / (2 * s)) = Real.exp (-(s * r ^ 2)) -/ field_simp
  | succ n i =>
    --> i : 2 * s * tk s r n = 2 * s * TK s r (2 * n + 1)
    --> ⊢ 2 * s * tk s r (n + 1) = 2 * s * TK s r (2 * (n + 1) + 1)
    rw [TK_rec h, tk, if_neg (by omega), Nat.add_sub_cancel, mul_left_cancel₀ (by positivity) i, show 2*(n+1)-1 = 2*n+1 by omega, g1]; push_cast; /-> ⊢ 2 * s * ((2 * (↑n + 1) * TK s r (2 * n + 1) + r ^ (2 * (n + 1)) * Real.exp (-s * r ^ 2)) / (2 * s)) = 2 * (↑n + 1) * TK s r (2 * n + 1) + r ^ (2 * (n + 1)) * Real.exp (-s * r ^ 2) -/ field_simp
def PL (s D : ℕ) (c : ℕ → ℝ) (x : Space) := ∑ i ∈ range (sz s D), c i * mg (X s i) x
lemma PL_dc (s D c) : Dc (PL s D c) := .sum _ fun _ => (Dc.mg _).cm _
def ph (w p : ℕ) := PL (oc w p) (od w) (orb w p)
variable [Fact Facts] {s t D D' i j : ℕ}
lemma X_in (h : s < 8) (d : D ≤ nD) (k : i < sz s D) : In s D (X s i) ∧ ID (X s i) = i := and_assoc.2 (f_ex1 s h D (by omega) i k)
lemma in_X {α} (d : D ≤ nD) (h : In s D α) : ID α < sz s D ∧ X s (ID α) = α := by
  obtain ⟨rfl,h⟩ := h
  --> h : α 0 + α 1 + α 2 ≤ D  ⊢ ID α < sz (cl (α 0) (α 1) (α 2)) D ∧ X (cl (α 0) (α 1) (α 2)) (ID α) = α
  obtain ⟨a,b,c,e⟩ := (f_ex2 D (by omega) (α 0) (by omega) (α 1) (by omega) (α 2) (by omega)).resolve_left (by omega)
  --> a : idx (α 0) (α 1) (α 2) < sz (cl (α 0) (α 1) (α 2)) D
  --> b : ex (cl (α 0) (α 1) (α 2)) (idx (α 0) (α 1) (α 2)) 0 = α 0
  --> c : ex (cl (α 0) (α 1) (α 2)) (idx (α 0) (α 1) (α 2)) 1 = α 1
  --> e : ex (cl (α 0) (α 1) (α 2)) (idx (α 0) (α 1) (α 2)) 2 = α 2
  exact ⟨a,funext fun d => by fin_cases d <;> assumption⟩
lemma LS (h : s < 8) (d : D ≤ nD) (F : ℕ → MI → ℝ) : HasSum (fun α => if In s D α then F (ID α) α else 0) (∑ i ∈ range (sz s D), F i (X s i)) := by
  convert! hasSum_sum_of_ne_finset_zero (L := .unconditional _) (s := (range (sz s D)).image (X s)) (f := fun α => if In s D α then F (ID α) α else 0) (fun α n => if_neg fun c => n (mem_image.2 ⟨ID α,by simpa using in_X d c⟩)) using 1
  --> ⊢ ∑ i ∈ range (sz s D), F i (X s i) = ∑ b ∈ image (X s) (range (sz s D)), if In s D b then F (ID b) b else 0
  rw [sum_image fun a ha b hb e => by rw [← (X_in h d (mr ha)).2, e, (X_in h d (mr hb)).2]]
  --> ⊢ ∑ i ∈ range (sz s D), F i (X s i) = ∑ x ∈ range (sz s D), if In s D (X s x) then F (ID (X s x)) (X s x) else 0
  exact sr fun i k => by simp [X_in h d k]
lemma shift (α : MI) (F G : ℕ → MI → ℝ) (h : s < 8) (k : t < 8) (d : D ≤ nD) (d' : D' ≤ nD)
    (e : ∀ β, (if In s D β then F (ID β) β else 0) = if In t D' (α+β) then G (ID (α+β)) (α+β) else 0) (z : ∀ j γ, G j γ ≠ 0 → α 0 ≤ γ 0 ∧ α 1 ≤ γ 1 ∧ α 2 ≤ γ 2) :
    ∑ i ∈ range (sz s D), F i (X s i) = ∑ j ∈ range (sz t D'), G j (X t j) :=
  (LS h d F).unique ((((add_right_injective α).hasSum_iff fun γ n => ite_eq_right_iff.2 fun _ => by
    --> ⊢ G (ID γ) γ = 0
    by_contra c; have := z _ _ c; exact n ⟨γ-α,funext fun d => by fin_cases d <;> simp <;> omega⟩).2 (LS k d' G)).congr_fun e)
lemma par (h : s < 8) (k : t < 8) (d : D ≤ nD) (hi : i < sz s D) (hj : j < sz t D) (n : s ≠ t) : ∃ d, (X s i d + X t j d)%2 = 1 := by
  have a := (X_in h d hi).1.1; have b := (X_in k d hj).1.1
  --> a : cl (X s i 0) (X s i 1) (X s i 2) = s;  b : cl (X t j 0) (X t j 1) (X t j 2) = t
  by_contra! c
  --> c : ∀ (d : Fin 3), (X s i d + X t j d) % 2 ≠ 1  ⊢ False
  have e (d) : X s i d % 2 = X t j d % 2 := by have := c d; /-> this : (X s i d + X t j d) % 2 ≠ 1 -/ omega
  simp only [cl, e] at a b; /-> b : X t j 0 % 2 + 2 * (X t j 1 % 2) + 4 * (X t j 2 % 2) = t;  a : X t j 0 % 2 + 2 * (X t j 1 % 2) + 4 * (X t j 2 % 2) = s -/ exact n (a.symm.trans b)
lemma mg_k {k F} (R : RM 1 k F) (hs : s < 8) (ht : t < 8) (d : D ≤ nD) (hi : i < sz s D) (hj : j < sz t D) :
    HI (fun x => k ‖x‖ * (mg (X s i) x * mg (X t j) x)) (if s = t then g3 s i j * F ((de s i+de s j)/2) else 0) := by
  refine (R _).cg (fun x => by rw [mg_mul]) ?_
  --> ⊢ (∏ d, GM 1 ((X s i + X t j) d)) * F (dg (X s i + X t j) / 2) = if s = t then … else 0
  split_ifs with e
  --> e : s = t
  --> ⊢ (∏ d, GM 1 ((X s i + X t j) d)) * F (dg (X s i + X t j) / 2) = g3 s i j * F ((de s i + de s j) / 2)
  · simp only [← e, g3, gm_eq, gs1, Fin.prod_univ_three, de, dg, Pi.add_apply, X0, X1, X2]; congr 3; /-> ⊢ X s i 0 + X s j 0 + (X s i 1 + X s j 1) + (X s i 2 + X s j 2) = X s i 0 + X s i 1 + X s i 2 + (X s j 0 + X s j 1 + X s j 2) -/ omega
  --> e : ¬s = t  ⊢ (∏ d, GM 1 ((X s i + X t j) d)) * F (dg (X s i + X t j) / 2) = 0
  · obtain ⟨d,o⟩ := par hs ht d hi hj e; /-> d : Fin 3;  o : (X s i d + X t j d) % 2 = 1 -/ exact mul_eq_zero_of_left (prod_eq_zero (mem_univ d) (GM_odd o)) _
lemma PL_k {k F} (R : RM 1 k F) (hs : s < 8) (ht : t < 8) (d : D ≤ nD) (a b) :
    HI (fun x => k ‖x‖ * (PL s D a x * PL t D b x)) (if s = t then ∑ i ∈ range (sz s D), ∑ j ∈ range (sz s D), a i * (g3 s i j * F ((de s i+de s j)/2)) * b j else 0) :=
  (HI.bil _ _ a b fun i hi j hj => mg_k R hs ht d (mr hi) (mr hj)).cg (fun _ => rfl) (by split_ifs with e <;> simp [e])
variable {w p q r : ℕ} (hw : w < 2)
include hw
lemma od_le : 2*od w ≤ nD := by have := f_size; /-> this : 0 < no 0 ∧ no 0 ≤ 400 ∧ nJ ≤ 50 ∧ 0 < nJ ∧ nP ≤ nD ∧ 0 < nP ∧ 2 * od 0 ≤ nD ∧ 2 * od 1 ≤ nD ∧ 0 < bs 0 ∧ 0 < bs 1 ∧ 9 ≤ no 1 -/ interval_cases w <;> tauto
lemma ph_on (hp : p < no w) (hq : q < no w) : HI (fun x => ph w p x * ph w q x) (kd p q) := by
  let v (p) := PL (oc w p) (od w) (raw w p)
  have vv (p) (hp : p < no w) (q) (hq : q < no w) : HI (fun x => v p x * v q x) (ov w p q) :=
    (PL_k (RM.one one_pos) (f_oc w hw p hp) (f_oc w hw q hq) (by have := od_le hw; omega) _ _).cg (fun _ => one_mul _) (by simp [ov, g3t, hp, hq])
  let u (p x) := ∑ k ∈ range (no w), gt w (2*p+1) k * v k x
  let S (p q) := ∑ k ∈ range (no w), ov w p k * gt w (2*q+1) k
  have vu (p) (hp : p < no w) (q) : HI (fun x => v p x * u q x) (S p q) :=
    (HI.sum _ fun k hk => (vv p hp k (mr hk)).cm (gt w (2*q+1) k)).cg (fun x => by simp only [u, mul_sum]; scr) (by unfold S; /-> hp✝ : p✝ < no w;  hq : q✝ < no w  ⊢ ∑ i ∈ range (no w), gt w (2 * q + 1) i * ov w p i = ∑ k ∈ range (no w), ov w p k * gt w (2 * q + 1) k -/ scr)
  have gp (p) (hp : p < no w) := (f_gs w hw p hp).1
  --> gp : ∀ p < no w, 0 < gn w p
  have ur (p) (hp : p < no w) (x) : u p x = v p x - ∑ q ∈ range p, S p q / gn w q * u q x := by
    have a (j) : gt w (2*p+1) j = kd p j - ∑ q ∈ range p, S p q / gn w q * gt w (2*q+1) j := by
      rw [gt, show (2*p+1)/2 = p by omega, if_neg (by omega), if_neg (by omega)]; congr 1; simp [kd]; refine sr fun q h => ?_
      --> hq : q✝ < no w;  h : q < p
      --> ⊢ gt w (2 * p + 1 - 1) q * gt w (2 * q + 1) j = S p q / gn w q * gt w (2 * q + 1) j
      rw [Nat.add_sub_cancel, gt, show 2*p/2 = p by omega, if_neg (by omega), if_pos (by omega), if_pos h]; /-> ⊢ ((∑ k ∈ range (no w), ov w p k * gt w (2 * q + 1) k) / ∑ k ∈ range (no w), ov w q k * gt w (2 * q + 1) k) * gt w (2 * q + 1) j = S p q / gn w q * gt w (2 * q + 1) j -/ rfl
    simp only [u, a, sub_mul, sum_sub_distrib]; congr 1; simp [kd, hp]; sms; rw [sum_comm]; /-> ⊢ ∑ y ∈ range p, ∑ x_1 ∈ range (no w), S p y / gn w y * gt w (2 * y + 1) x_1 * v x_1 x = ∑ x_1 ∈ range p, ∑ i ∈ range (no w), S p x_1 / gn w x_1 * (gt w (2 * x_1 + 1) i * v i x) -/ scr
  have uu (n) (hn : n ≤ no w) : ∀ p < n, ∀ q < n, HI (fun x => u p x * u q x) (kd p q * gn w q) := by
    induction n with
    --> hn : 0 ≤ no w  ⊢ ∀ p < 0, ∀ q < 0, HI (fun x => u p x * u q x) (kd p q * gn w q)
    | zero => simp
    | succ n I =>
      --> I : n ≤ no w → ∀ p < n, ∀ q < n, HI (fun x => u p x * u q x) (kd p q * gn w q);  hn : n + 1 ≤ no w
      --> ⊢ ∀ p < n + 1, ∀ q < n + 1, HI (fun x => u p x * u q x) (kd p q * gn w q)
      replace I := I (by omega)
      --> I : ∀ p < n, ∀ q < n, HI (fun x => u p x * u q x) (kd p q * gn w q)
      have a (q) (h : q < n) : HI (fun x => u n x * u q x) 0 := ((vu n hn q).sub (HI.lin (range n) (fun k => S n k / gn w k) fun k hk => I k (mr hk) q h)).cg (fun x => by rw [ur n hn, sub_mul]) (by simp [kd, h, (gp q (by omega)).ne'])
      have b (q) (h : q < n) := (a q h).cg (fun x => mul_comm _ _) rfl
      --> b : ∀ q < n, HI (fun x => u q x * u n x) 0
      intro p hp q hq
      --> hp✝ : p✝ < no w;  hq✝ : q✝ < no w;  hp : p < n + 1;  hq : q < n + 1
      obtain hp|hp := Nat.lt_succ_iff_lt_or_eq.1 hp <;> obtain hq|hq := Nat.lt_succ_iff_lt_or_eq.1 hq
      --> hp : p < n;  hq : q < n
      · exact I p hp q hq
      --> hp : p < n;  hq : q = n
      · simpa [hq, kd, hp.ne] using b p hp
      --> hp : p = n;  hq : q < n
      · simpa [hp, kd, hq.ne'] using a q hq
      --> hp : p = n;  hq : q = n
      · rw [hp,hq]; /-> ⊢ HI (fun x => u n x * u n x) (kd n n * gn w n) -/ exact ((vu n hn n).sub (HI.lin (range n) (fun k => S n k / gn w k) fun k hk => b k (mr hk))).cg (fun x => by rw [← sub_mul, ← ur n hn]) (by simp [kd, S, gn])
  have e (p) (hp : p < no w) (x) : ph w p x = u p x / √(gn w p) := by
    simp only [ph, PL, orb, if_pos hp, u, v, sum_div, sum_mul]; rw [sum_comm]; refine sr fun q hq => ?_
    --> hq✝ : q✝ < no w
    --> ⊢ ∑ x_1 ∈ range (sz (oc w p) (od w)), gt w (2 * p + 1) q * raw w q x_1 / √(gn w p) * mg (X (oc w p) x_1) x = (gt w (2 * p + 1) q * ∑ i ∈ range (sz (oc w q) (od w)), raw w q i * mg (X (oc w q) i) x) / √(gn w p)
    obtain h|h := (f_gs w hw p hp).2 q hq <;> rw [h]; rw [mul_sum, sum_div]; scr; /-> h : gt w (2 * p + 1) q = 0  ⊢ ∑ x ∈ range (sz (oc w p) (od w)), 0 = 0 -/ simp
  refine ((uu _ le_rfl p hp q hq).cm (√(gn w p)*√(gn w q))⁻¹).cg (fun x => by rw [e p hp, e q hq]; ring) ?_
  --> ⊢ (√(gn w p) * √(gn w q))⁻¹ * (kd p q * gn w q) = kd p q
  unfold kd; split_ifs with h; rw [h, Real.mul_self_sqrt (gp q hq).le]; simp [(gp q hq).ne']; /-> h : ¬p = q  ⊢ (√(gn w p) * √(gn w q))⁻¹ * (0 * gn w q) = 0 -/ simp
lemma ph_mul (hp : p < no w) (hr : r < no w) (x) : ph w p x * ph w r x = ∑ j ∈ range (sz (xr (oc w p) (oc w r)) (2*od w)), dens w p r j * (mo (X (xr (oc w p) (oc w r)) j) x * gau 1 x) := by
  have := od_le hw; have a := f_oc w hw p hp; have b := f_oc w hw r hr
  --> this : 2 * od w ≤ nD;  a : oc w p < 8;  b : oc w r < 8
  simp only [ph, PL, dens, sum_mul]; rw [sum_comm]; refine sr fun i hi => ?_
  --> i : ℕ;  hi : i < sz (oc w p) (od w)  ⊢ (long)
  have I := (X_in a (by omega) hi).1
  --> I : In (oc w p) (od w) (X (oc w p) i)  ⊢ (long)
  obtain ⟨α,hα⟩ : ∃ α, X (oc w p) i = α := ⟨_,rfl⟩
  simp only [de_eq, X0, X1, X2, mul_sum]; simp only [hα] at I ⊢
  --> I : In (oc w p) (od w) α  ⊢ (long)
  refine shift α (fun j β => orb w p i * mg α x * (orb w r j * mg β x)) (fun _ γ => (if α 0 ≤ γ 0 ∧ α 1 ≤ γ 1 ∧ α 2 ≤ γ 2 ∧ γ 0+γ 1+γ 2 ≤ α 0+α 1+α 2+od w then orb w p i * orb w r (idx (γ 0-α 0) (γ 1-α 1) (γ 2-α 2)) else 0) * (mo γ x * gau 1 x)) b (xr8 ..) (by omega) this (fun β => ?_) fun j γ h => ?_
  --> β : MI
  --> ⊢ (if In (oc w r) (od w) β then orb w p i * mg α x * (orb w r (ID β) * mg β x) else 0) = if In (xr (oc w p) (oc w r)) (2 * od w) (α + β) then (if α 0 ≤ (α + β) 0 ∧ α 1 ≤ (α + β) 1 ∧ α 2 ≤ (α + β) 2 ∧ (α + β) 0 + (α + β) 1 + (α + β) 2 ≤ α 0 + α 1 + α 2 + od w then orb w p i * orb w r (idx ((α + β) 0 - α 0) ((α + β) 1 - α 1) ((α + β) 2 - α 2)) else 0) * (mo (α + β) x * gau 1 x) else 0
  · have := I.2
    --> this : α 0 + α 1 + α 2 ≤ od w
    simp only [In, Pi.add_apply, cl_add, I.1, xr_inj _ a _ (cl8 ..) _ b, Nat.add_sub_cancel_left, ← mg_mul, ID]; split_ifs <;> first | ring1 | omega | grind
  --> j : ℕ;  γ : MI
  --> h : (if α 0 ≤ γ 0 ∧ α 1 ≤ γ 1 ∧ α 2 ≤ γ 2 ∧ γ 0 + γ 1 + γ 2 ≤ α 0 + α 1 + α 2 + od w then orb w p i * orb w r (idx (γ 0 - α 0) (γ 1 - α 1) (γ 2 - α 2)) else 0) * (mo γ x * gau 1 x) ≠ 0
  --> ⊢ α 0 ≤ γ 0 ∧ α 1 ≤ γ 1 ∧ α 2 ≤ γ 2
  · split_ifs at h; tauto; /-> h✝ : ¬(α 0 ≤ γ 0 ∧ α 1 ≤ γ 1 ∧ α 2 ≤ γ 2 ∧ γ 0 + γ 1 + γ 2 ≤ α 0 + α 1 + α 2 + od w);  h : 0 * (mo γ x * gau 1 x) ≠ 0 -/ simp at h
def JB (w s : ℕ) (a b : ℕ → ℝ) := ∑ i ∈ range (sz s (2*od w)), ∑ j ∈ range (sz s (2*od w)), a i * jj w s i j * b j
def V4 (w p r q s : ℕ) := if xr (oc w p) (oc w r) = xr (oc w q) (oc w s) then JB w (xr (oc w p) (oc w r)) (dens w p r) (dens w q s) else 0
lemma ph_V {k} (R : RM (1/2) k (f2 w)) (hp : p < no w) (hr : r < no w) (hq : q < no w) (hs : s < no w) :
    HI (fun z : Space × Space => k ‖z.1-z.2‖ * (ph w p z.1 * ph w r z.1 * (ph w q z.2 * ph w s z.2))) (V4 w p r q s) := by
  simp only [ph_mul hw hp hr, ph_mul hw hq hs]
  --> ⊢ HI (fun z => k ‖z.1 - z.2‖ * ((∑ j ∈ range (sz (xr (oc w p) (oc w r)) (2 * od w)), dens w p r j * (mo (X (xr (oc w p) (oc w r)) j) z.1 * gau 1 z.1)) * ∑ j ∈ range (sz (xr (oc w q) (oc w s)) (2 * od w)), dens w q s j * (mo (X (xr (oc w q) (oc w s)) j) z.2 * gau 1 z.2))) (V4 w p r q s)
  refine (HI.bil _ _ _ _ fun i _ j _ => R.two _ _).cg (fun _ => rfl) ?_
  --> ⊢ ∑ i ∈ …, ∑ j ∈ …, dens w p r i * JJ (f2 w) (X (xr (oc w p) (oc w r)) i) (X (xr (oc w q) (oc w s)) j) * dens w q s j = V4 w p r q s
  unfold V4; split_ifs with e
  --> e : xr (oc w p) (oc w r) = xr (oc w q) (oc w s)
  --> ⊢ … = JB w (xr (oc w p) (oc w r)) (dens w p r) (dens w q s)
  · rw [← e]; refine sr fun i hi => sr fun j hj => ?_
    --> i : ℕ;  hi : i < sz (xr (oc w p) (oc w r)) (2 * od w);  j : ℕ
    --> hj : j < sz (xr (oc w p) (oc w r)) (2 * od w)
    --> ⊢ dens w p r i * JJ (f2 w) (X (xr (oc w p) (oc w r)) i) (X (xr (oc w p) (oc w r)) j) * dens w q s j = dens w p r i * jj w (xr (oc w p) (oc w r)) i j * dens w q s j
    have w' : ww = WW := by funext a b c; /-> a b c : ℕ  ⊢ ww a b c = WW a b c -/ simp only [ww, WW, WC, gm_eq, gs0, gs2]
    rw [jj, if_pos ⟨hi,hj⟩, w']; rfl
  --> e : ¬xr (oc w p) (oc w r) = xr (oc w q) (oc w s)
  --> ⊢ ∑ i ∈ range (sz (xr (oc w p) (oc w r)) (2 * od w)), ∑ j ∈ range (sz (xr (oc w q) (oc w s)) (2 * od w)), dens w p r i * JJ (f2 w) (X (xr (oc w p) (oc w r)) i) (X (xr (oc w q) (oc w s)) j) * dens w q s j = 0
  · refine sr0 fun i hi => sr0 fun j hj => ?_
    --> i : ℕ;  hi : i < sz (xr (oc w p) (oc w r)) (2 * od w);  j : ℕ
    --> hj : j < sz (xr (oc w q) (oc w s)) (2 * od w)
    obtain ⟨d,o⟩ := par (xr8 ..) (xr8 ..) (od_le hw) hi hj e
    --> d : Fin 3;  o : (X (xr (oc w p) (oc w r)) i d + X (xr (oc w q) (oc w s)) j d) % 2 = 1
    obtain rfl|rfl|rfl : d = 0 ∨ d = 1 ∨ d = 2 := by omega
    all_goals simp [JJ, WW_odd o]
omit hw
def qs (w : ℕ) := stp rg (fun j => 1/wv w j) nR
lemma rg0 (h : j ≤ nR) : 0 ≤ rg j := by
  obtain h|rfl := h.lt_or_eq; exact (f_rg.2.1 j h).1; /-> h : nR ≤ nR  ⊢ 0 ≤ rg nR -/ exact f_rg.2.2.le
lemma qs_rm (w) : RM (gs (min w 1)) (qs w) (fm w) := (RM.stp (gs_pos _) _ _ _ fun j h => rg0 h).cg (fun _ _ => rfl) fun n => by simp only [fm, indt, ind, gm_eq]; /-> ⊢ 1 / wv w nR + ∑ j ∈ range nR, (1 / wv w j - 1 / wv w (j + 1)) * (2 * (rg (j + 1) ^ (2 * n + 3) * Boys (n + 1) (gs (min w 1) * rg (j + 1) ^ 2)) / GM (gs (min w 1)) (2 * n + 2)) = 1 / wv w nR + ∑ x ∈ range nR, (1 / wv w x - 1 / wv w (x + 1)) * (2 * (rg (x + 1) ^ (2 * (n + 0) + 3) * boys (n + 0 + 1) (gs (min w 1) * rg (x + 1) ^ 2)) / GM (gs (min w 1)) (2 * n + 2)) -/ rfl
lemma qs_c (w) {r : ℝ} (h : 0 ≤ r) : ∃ j ≤ nR, 1/qs w r = wv w j ∧ rg j ≤ r ∧ (j < nR → r < rg (j+1)) := by
  obtain ⟨j,a,b,c,d,-⟩ := stp_cell rg (fun j => 1/wv w j) nR (fun j h => (f_rg.2.1 j h).2.le) (f_rg.1.trans_le h)
  --> j : ℕ;  a : j ≤ nR;  b : stp rg (fun j => 1 / wv w j) nR r = 1 / wv w j;  c : rg j ≤ r
  --> d : j < nR → r < rg (j + 1)
  exact ⟨j,a,by rw [qs,b]; simp,c,d⟩
lemma qs_b (hw : w < 3) (x : Space) : 0 < qs w ‖x‖ ∧ |1/qs w ‖x‖| ≤ 1000000 := by
  obtain ⟨j,a,b,-⟩ := qs_c w (norm_nonneg x); have := f_wv w hw j (by omega); rw [← b] at this
  --> j : ℕ;  a : j ≤ nR;  b : 1 / qs w ‖x‖ = wv w j;  this : 0 < 1 / qs w ‖x‖ ∧ 1 / qs w ‖x‖ ≤ 1000000
  exact ⟨one_div_pos.1 this.1,by rw [abs_of_pos this.1]; /-> ⊢ 1 / qs w ‖x‖ ≤ 1000000 -/ exact this.2⟩
lemma qs_m (w) : Measurable fun x : Space => 1/qs w ‖x‖ := measurable_const.div ((stp_m ..).comp measurable_norm)
lemma baz {Y} [MeasureSpace Y] {q g u : Y → ℝ} {a b c} (p : ∀ x, 0 < q x) (h : HI (fun x => q x * (g x * g x)) a) (k : HI (fun x => g x * u x) b) (l : HI (fun x => 1/q x * u x^2) c) : 2*b-a ≤ c :=
  ((k.cm 2).sub h).le l fun x => by rw [one_div_mul_eq_div, le_div_iff₀ (p x)]; /-> ⊢ (2 * (g x * u x) - q x * (g x * g x)) * q x ≤ u x ^ 2 -/ nlinarith [sq_nonneg (q x*g x-u x)]
def KK (v w : ℕ) (r : ℝ) := ∑ k ∈ range nk, ∑ l ∈ range nk, kc v w k l * g1 (ka v w k l) r
lemma ub_le (hw : w < 2) (c : ℝ) {r} (h : j ≤ nR) (a : rg j ≤ r) (b : j < nR → r < rg (j+1)) : c * KK 0 w r ≤ ub w c j := by
  have p (k) (hk : k < nk) (l) (hl : l < nk) : 0 ≤ ka 0 w k l := by have := f_ca 0 two_pos k hk; have := f_ca w hw l hl; unfold ka; /-> this✝ : 0 < ca 0 k;  this : 0 < ca w l  ⊢ 0 ≤ ca 0 k * ca w l / (ca 0 k + ca w l) -/ positivity
  simp only [KK, mul_sum, ← mul_assoc, ub]; split_ifs with e
  --> e : j < nR  ⊢ (long)
  · simpa only [sum_product, g1] using gs_cell (range nk ×ˢ range nk) (fun i => c * kc 0 w i.1 i.2) (fun i => ka 0 w i.1 i.2) (fun i h => by simp at h; exact p _ h.1 _ h.2) (rg0 h) a (b e).le
  --> e : ¬j < nR
  --> ⊢ ∑ x ∈ range nk, ∑ x_1 ∈ range nk, c * kc 0 w x x_1 * g1 (ka 0 w x x_1) r ≤ ∑ x ∈ range nk, ∑ x_1 ∈ range nk, |c * kc 0 w x x_1| * Real.exp (-ka 0 w x x_1 * rg j ^ 2)
  · exact srl fun k hk => srl fun l hl => mul_le_mul (le_abs_self _) (g1_le (p k hk l hl) (rg0 h) a) (Real.exp_pos _).le (abs_nonneg _)
lemma psd_ps {n M} (h : psd n M) {κ} [Fintype κ] (f : κ → ℕ) (c : κ → ℝ) (k : ∀ a, c a ≠ 0 → f a < n) : PS fun a b => c a * M (f a) (f b) * c b := fun x => by
  --> ⊢ 0 ≤ ∑ i, ∑ j, x i * (fun a b => c a * M (f a) (f b) * c b) i j * x j
  have e (F : ℕ → ℝ) : ∑ i ∈ range n, (∑ a, if f a = i then x a * c a else 0) * F i = ∑ a, x a * c a * F (f a) := by
    simp only [sum_mul]; rw [sum_comm]; refine sum_congr rfl fun a _ => ?_; by_cases z : c a = 0; simp [z]; /-> a : κ;  x✝ : a ∈ univ;  z : ¬c a = 0  ⊢ ∑ x_1 ∈ range n, (if f a = x_1 then x a * c a else 0) * F x_1 = x a * c a * F (f a) -/ simp [k a z]
  have := h fun i => ∑ a, if f a = i then x a * c a else 0
  --> this : 0 ≤ ∑ i ∈ range n, ∑ j ∈ range n, (∑ a, if f a = i then x a * c a else 0) * M i j * ∑ a, if f a = j then x a * c a else 0
  simp only [mul_assoc _ (M _ _), mul_comm (M _ _), ← mul_sum, e] at this
  --> this : 0 ≤ ∑ a, x a * c a * ∑ a_1, x a_1 * c a_1 * M (f a) (f a_1)
  exact this.trans_eq (by sms; /-> ⊢ ∑ x_1, ∑ i, x x_1 * c x_1 * (x i * c i * M (f x_1) (f i)) = ∑ x_1, ∑ x_2, x x_1 * (c x_1 * M (f x_1) (f x_2) * c x_2) * x x_2 -/ scr)
lemma psd_f {n M} (h : psd n M) : PS fun a b : Fin n => M a b := by simpa using psd_ps h (Fin.val (n := n)) 1 (by simp)
end Numerics
end

noncomputable section -- One
lemma sqsum (S T : Finset ℕ) (L : ℕ → ℕ → ℝ) (M : ℕ → ℕ → ℝ) (z : ℕ → ℝ) :
    ∑ i ∈ S, ∑ j ∈ S, (∑ v ∈ T, z v * L v i) * M i j * (∑ v ∈ T, z v * L v j) = ∑ u ∈ T, ∑ v ∈ T, z u * (∑ j ∈ S, (∑ i ∈ S, L u i * M i j) * L v j) * z v := by
  simp only [sum_mul]; simp only [mul_sum, sum_mul]; rw [sc4]; refine sum_congr rfl fun _ _ => sum_congr rfl fun _ _ => ?_; rw [sum_comm]; /-> x✝³ : ℕ;  x✝² : x✝³ ∈ T;  x✝¹ : ℕ;  x✝ : x✝¹ ∈ T  ⊢ ∑ y ∈ S, ∑ x ∈ S, z x✝³ * L x✝³ x * M x y * (z x✝¹ * L x✝¹ y) = ∑ x ∈ S, ∑ i ∈ S, z x✝³ * (L x✝³ i * M i x * L x✝¹ x) * z x✝¹ -/ scr
lemma sqs (S : Finset ℕ) (a z : ℕ → ℝ) : (∑ i ∈ S, a i * z i)^2 = ∑ i ∈ S, ∑ j ∈ S, z i * (a i * a j) * z j := by rw [sq, sum_mul_sum]; /-> ⊢ ∑ i ∈ S, ∑ j ∈ S, a i * z i * (a j * z j) = ∑ i ∈ S, ∑ j ∈ S, z i * (a i * a j) * z j -/ scr
namespace Numerics
variable [Fact Facts] {s w : ℕ} {u : Space → ℝ}
def Dv (u : Space → ℝ) (α : MI) := ∫ x, mg α x * u x
lemma Dv_hi (h : Dc u) (α) : HI (fun x => mg α x * u x) (Dv u α) := ((Dc.mg α).mul h).hi
lemma nP_le : nP ≤ nD := f_size.2.2.2.2.1
lemma bs0 : 0 < bs 0 := by have := f_size; tauto
lemma qs_md (h : w < 3) : Md fun x : Space => 1/qs w ‖x‖ := .bd (qs_m w) _ fun x => (qs_b h x).2
lemma bessel (hw : w < 2) (h : Dc u) : ∑ s ∈ range 8, ∑ v ∈ range (sz s (nP-w)), (∑ i ∈ range (sz s (nP-w)), ll w s v i * Dv u (X s i))^2 ≤ ∫ x, 1/qs (w+1) ‖x‖ * u x^2 := by
  let z (s v) := ∑ i ∈ range (sz s (nP-w)), ll w s v i * Dv u (X s i)
  let c (s i) := ∑ v ∈ range (sz s (nP-w)), z s v * ll w s v i
  have R : RM 1 (qs (w+1)) (fm (w+1)) := by simpa [gs1] using qs_rm (w+1)
  refine le_trans ?_ (baz (fun x => (qs_b (w := w+1) (by omega) x).1) (HI.bil (range 8) (range 8) 1 1 fun s hs t ht => PL_k (D := nP-w) R (mr hs) (mr ht) (by have := nP_le; omega) (c s) (c t)) (HI.lin _ _ fun s _ => HI.lin _ _ fun i _ => Dv_hi h _) ((qs_md (by omega)).dc h.sq).hi)
  --> ⊢ … ≤ 2 * ∑ i ∈ range 8, 1 i * ∑ i_1 ∈ range (sz i (nP - w)), c i i_1 * Dv u (X i i_1) - ∑ i ∈ range 8, ∑ j ∈ range 8, (1 i * if i = j then ∑ i_1 ∈ range (sz i (nP - w)), ∑ j_1 ∈ range (sz i (nP - w)), c i i_1 * (g3 i i_1 j_1 * fm (w + 1) ((de i i_1 + de i j_1) / 2)) * c j j_1 else 0) * 1 j
  rw [mul_sum, ← sum_sub_distrib]; refine srl fun s hs => ?_
  --> s : ℕ;  hs : s < 8
  --> ⊢ … ≤ 2 * (1 s * ∑ i ∈ range (sz s (nP - w)), c s i * Dv u (X s i)) - ∑ j ∈ range 8, (1 s * if s = j then ∑ i ∈ range (sz s (nP - w)), ∑ j_1 ∈ range (sz s (nP - w)), c s i * (g3 s i j_1 * fm (w + 1) ((de s i + de s j_1) / 2)) * c j j_1 else 0) * 1 j
  simp only [Pi.one_apply, one_mul, mul_one, sum_ite_eq, mem_range, hs, if_true]
  --> ⊢ … ≤ 2 * … - ∑ i ∈ range (sz s (nP - w)), ∑ j ∈ range (sz s (nP - w)), c s i * (g3 s i j * fm (w + 1) ((de s i + de s j) / 2)) * c s j
  have a : ∑ i ∈ range (sz s (nP-w)), c s i * Dv u (X s i) = ∑ v ∈ range (sz s (nP-w)), z s v^2 := by
    simp only [c, sum_mul]; rw [sum_comm]; sc; simp only [mul_assoc, ← mul_sum, sq]; /-> x✝ : x✝¹ ∈ range (sz s (nP - w))  ⊢ z s x✝¹ * ∑ i ∈ range (sz s (nP - w)), ll w s x✝¹ i * Dv u (X s i) = z s x✝¹ * z s x✝¹ -/ rfl
  have b := f_bes w hw s hs (z s)
  simp only [mul_sub, sub_mul, sum_sub_distrib, sub_nonneg] at b
  --> b : ∑ x ∈ range (sz s (nP - w)), ∑ x_1 ∈ range (sz s (nP - w)), (z s x * ∑ j ∈ range (sz s (nP - w)), lm w s x j * ll w s x_1 j) * z s x_1 ≤ ∑ x ∈ range (sz s (nP - w)), ∑ x_1 ∈ range (sz s (nP - w)), z s x * ↑(if x = x_1 then 1 else 0) * z s x_1
  rw [a, sqsum, two_mul, add_sub_assoc, le_add_iff_nonneg_right, sub_nonneg]
  --> ⊢ ∑ u ∈ range (sz s (nP - w)), ∑ v ∈ range (sz s (nP - w)), (z s u * ∑ j ∈ range (sz s (nP - w)), (∑ i ∈ range (sz s (nP - w)), ll w s u i * …) * ll w s v j) * z s v ≤ ∑ v ∈ range (sz s (nP - w)), z s v ^ 2
  refine le_trans (sr fun u hu => sr fun v _ => ?_).le (b.trans (sr fun v h => by simp [h, sq]).le)
  --> h : Dc u✝
  --> a : ∑ i ∈ range (sz s (nP - w)), c s i * Dv u✝ (X s i) = ∑ v ∈ range (sz s (nP - w)), z s v ^ 2
  --> u : ℕ;  hu : u < sz s (nP - w);  v : ℕ;  x✝ : v < sz s (nP - w)
  --> ⊢ … = (z s u * ∑ j ∈ range (sz s (nP - w)), lm w s u j * ll w s v j) * z s v
  congr 2; refine sr fun j hj => ?_; rw [lm, if_pos ⟨hu,hj⟩]; congr 1; /-> j : ℕ;  hj : j < sz s (nP - w)  ⊢ ∑ i ∈ range (sz s (nP - w)), … = ∑ i ∈ range (sz s (nP - w)), ll w s u i * mq w s i j -/ exact sr fun i hi => by rw [mq, if_pos ⟨hi,hj⟩]
lemma ld_eq (df : Differentiable ℝ u) (h : Dc u) (d : Fin 3) (dd : Dc (pd d u)) (hs : s < 8) (v) :
    ∑ i ∈ range (sz (xr s (2^d.1)) (nP-1)), ll 1 (xr s (2^d.1)) v i * Dv (pd d u) (X (xr s (2^d.1)) i) = ∑ i ∈ range (sz s nP), ld d s i v * Dv u (X s i) := by
  obtain ⟨e,he⟩ : ∃ e : MI, e = fun k : Fin 3 => un d k := ⟨_,rfl⟩
  have a (α) : Dv (pd d u) α = Dv u (e+α) - α d * Dv u (α-e) :=
    (((pg_ibp one_half_pos (fun d => .X^α d) df h dd).add ((Dv_hi h (e+α)).sub ((Dv_hi h (α-e)).cm (α d)))).cg (fun x => by
      --> α : MI;  x : Space
      --> ⊢ pg (fun d => Polynomial.X ^ α d) (1 / 2) x * pd d u x + pd d (pg (fun d => Polynomial.X ^ α d) (1 / 2)) x * u x + (mg (e + α) x * u x - ↑(α d) * (mg (α - e) x * u x)) = mg α x * pd d u x
      rw [pg_pd]; simp only [pg_eq, mg, mo, he, Fin.prod_univ_three]; fin_cases d <;> simp [un, Polynomial.derivative_X_pow] <;> ring) (zero_add _)).e
  have p := nP_le; have p0 : 0 < nP := by have := f_size; /-> p : nP ≤ nD;  this : 0 < no 0 ∧ no 0 ≤ 400 ∧ nJ ≤ 50 ∧ 0 < nJ ∧ nP ≤ nD ∧ 0 < nP ∧ 2 * od 0 ≤ nD ∧ 2 * od 1 ≤ nD ∧ 0 < bs 0 ∧ 0 < bs 1 ∧ 9 ≤ no 1 -/ tauto
  --> p : nP ≤ nD
  have u0 : un d 0 = e 0 := by rw [he]; /-> ⊢ un (↑d) 0 = (fun k => un ↑d ↑k) 0 -/ rfl
  have u1 : un d 1 = e 1 := by rw [he]; /-> ⊢ un (↑d) 1 = (fun k => un ↑d ↑k) 1 -/ rfl
  have u2 : un d 2 = e 2 := by rw [he]; /-> ⊢ un (↑d) 2 = (fun k => un ↑d ↑k) 2 -/ rfl
  have xd (i) : ex s i d = X s i d := id rfl
  have E : e d = 1 ∧ e 0+e 1+e 2 = 1 := by subst he; /-> a : ∀ (α : MI), Dv (pd d u) α = Dv u ((fun k => un ↑d ↑k) + α) - ↑(α d) * Dv u (α - fun k => un ↑d ↑k);  u0 : un (↑d) 0 = (fun k => un ↑d ↑k) 0;  u1 : un (↑d) 1 = (fun k => un ↑d ↑k) 1;  u2 : un (↑d) 2 = (fun k => un ↑d ↑k) 2  ⊢ (fun k => un ↑d ↑k) d = 1 ∧ (fun k => un ↑d ↑k) 0 + (fun k => un ↑d ↑k) 1 + (fun k => un ↑d ↑k) 2 = 1 -/ fin_cases d <;> simp [un]
  have Z (γ : MI) (h : 0 < γ d) : e 0 ≤ γ 0 ∧ e 1 ≤ γ 1 ∧ e 2 ≤ γ 2 := by subst he; fin_cases d <;> simp [un] <;> exact h
  have C : ∀ t < 8, (xr (cl (e 0) (e 1) (e 2)) t = s ↔ t = xr s (2^d.1)) ∧ (xr (cl (e 0) (e 1) (e 2)) t = xr s (2^d.1) ↔ t = s) := by
    rw [he]; clear * - hs; revert s; /-> ⊢ ∀ {s : ℕ}, s < 8 → ∀ t < 8, (xr (cl ((fun k => un ↑d ↑k) 0) ((fun k => un ↑d ↑k) 1) ((fun k => un ↑d ↑k) 2)) t = s ↔ t = xr s (2 ^ ↑d)) ∧ (xr (cl ((fun k => un ↑d ↑k) 0) ((fun k => un ↑d ↑k) 1) ((fun k => un ↑d ↑k) 2)) t = xr s (2 ^ ↑d) ↔ t = s) -/ fin_cases d <;> decide
  simp only [a, ld, mul_sub, sub_mul, sum_sub_distrib, de_eq, X0, X1, X2, xd, u0, u1, u2]
  generalize ll 1 _ v = c
  --> c : ℕ → ℝ  ⊢ (long)
  congr 1
  --> ⊢ ∑ x ∈ range (sz (xr s (2 ^ ↑d)) (nP - 1)), c x * Dv u (e + X (xr s (2 ^ ↑d)) x) = ∑ x ∈ range (sz s nP), (if 0 < X s x d ∧ X s x 0 + X s x 1 + X s x 2 ≤ nP then c (idx (X s x 0 - e 0) (X s x 1 - e 1) (X s x 2 - e 2)) else 0) * Dv u (X s x)
  · refine shift e (fun i α => c i * Dv u (e+α)) (fun _ γ => (if 0 < γ d ∧ γ 0+γ 1+γ 2 ≤ nP then c (idx (γ 0-e 0) (γ 1-e 1) (γ 2-e 2)) else 0) * Dv u γ) (xr8 ..) hs (by omega) p (fun β => ?_) fun j γ h => Z γ (by split_ifs at h; tauto; /-> j : ℕ;  γ : MI;  h✝ : ¬(0 < γ d ∧ γ 0 + γ 1 + γ 2 ≤ nP);  h : 0 * Dv u γ ≠ 0  ⊢ 0 < γ d -/ simp at h)
    --> β : MI
    --> ⊢ (if In (xr s (2 ^ ↑d)) (nP - 1) β then c (ID β) * Dv u (e + β) else 0) = if In s nP (e + β) then (if 0 < (e + β) d ∧ (e + β) 0 + (e + β) 1 + (e + β) 2 ≤ nP then c (idx ((e + β) 0 - e 0) ((e + β) 1 - e 1) ((e + β) 2 - e 2)) else 0) * Dv u (e + β) else 0
    simp only [In, Pi.add_apply, cl_add, C _ (cl8 ..), Nat.add_sub_cancel_left, ID]; /-> ⊢ (if cl (β 0) (β 1) (β 2) = xr s (2 ^ ↑d) ∧ β 0 + β 1 + β 2 ≤ nP - 1 then c (idx (β 0) (β 1) (β 2)) * Dv u (e + β) else 0) = if cl (β 0) (β 1) (β 2) = xr s (2 ^ ↑d) ∧ e 0 + β 0 + (e 1 + β 1) + (e 2 + β 2) ≤ nP then (if 0 < e d + β d ∧ e 0 + β 0 + (e 1 + β 1) + (e 2 + β 2) ≤ nP then c (idx (β 0) (β 1) (β 2)) else 0) * Dv u (e + β) else 0 -/ split_ifs <;> first | ring1 | omega | grind
  --> ⊢ ∑ x ∈ range (sz (xr s (2 ^ ↑d)) (nP - 1)), c x * (↑(X (xr s (2 ^ ↑d)) x d) * Dv u (X (xr s (2 ^ ↑d)) x - e)) = ∑ x ∈ range (sz s nP), (if X s x 0 + X s x 1 + X s x 2 + 1 ≤ nP - 1 then ↑(X s x d + 1) * c (idx (X s x 0 + e 0) (X s x 1 + e 1) (X s x 2 + e 2)) else 0) * Dv u (X s x)
  · refine (shift e (fun _ γ => (if γ 0+γ 1+γ 2+1 ≤ nP-1 then (γ d+1:ℕ) * c (idx (γ 0+e 0) (γ 1+e 1) (γ 2+e 2)) else 0) * Dv u γ) (fun i α => c i * (α d * Dv u (α-e))) hs (xr8 ..) p (by omega) (fun β => ?_) fun j γ h => Z γ (by simp at h; omega)).symm
    --> β : MI
    --> ⊢ (if In s nP β then (if β 0 + β 1 + β 2 + 1 ≤ nP - 1 then ↑(β d + 1) * c (idx (β 0 + e 0) (β 1 + e 1) (β 2 + e 2)) else 0) * Dv u β else 0) = if In (xr s (2 ^ ↑d)) (nP - 1) (e + β) then c (ID (e + β)) * (↑((e + β) d) * Dv u (e + β - e)) else 0
    simp only [In, Pi.add_apply, cl_add, C _ (cl8 ..), add_tsub_cancel_left, ID, E.1, add_comm (β _) (e _)]; push_cast; /-> ⊢ (if cl (β 0) (β 1) (β 2) = s ∧ β 0 + β 1 + β 2 ≤ nP then (if β 0 + β 1 + β 2 + 1 ≤ nP - 1 then (↑(β d) + 1) * c (idx (e 0 + β 0) (e 1 + β 1) (e 2 + β 2)) else 0) * Dv u β else 0) = if cl (β 0) (β 1) (β 2) = s ∧ e 0 + β 0 + (e 1 + β 1) + (e 2 + β 2) ≤ nP - 1 then c (idx (e 0 + β 0) (e 1 + β 1) (e 2 + β 2)) * ((1 + ↑(β d)) * Dv u β) else 0 -/ split_ifs <;> first | ring1 | omega
lemma hc_z (n k) (h : n < k ∨ (n+k)%2 = 1) : hc n k = 0 := by
  induction n generalizing k with
  --> h : 0 < k ∨ (0 + k) % 2 = 1  ⊢ hc 0 k = 0
  | zero => rw [hc]; simp; /-> ⊢ ¬k = 0 -/ omega
  --> i : ∀ (k : ℕ), n < k ∨ (n + k) % 2 = 1 → hc n k = 0;  h : n + 1 < k ∨ (n + 1 + k) % 2 = 1
  --> ⊢ hc (n + 1) k = 0
  | succ n i => rw [hc]; cases k; simp [i 1 (by omega)]; rename_i k; /-> h : n + 1 < k + 1 ∨ (n + 1 + (k + 1)) % 2 = 1  ⊢ (if n + 1 = 0 then ↑(if k + 1 = 0 then 1 else 0) else if n + 1 < k + 1 then 0 else (2 * sh_ * if k + 1 = 0 then 0 else hc (n + 1 - 1) (k + 1 - 1)) - if k + 1 + 1 < n + 1 then ↑(k + 1 + 1) * hc (n + 1 - 1) (k + 1 + 1) else 0) = 0 -/ simp [i k (by omega), i (k+1+1) (by omega)]
lemma hc_eq (n k) : (HP sh_ n).coeff k = hc n k := by
  induction n generalizing k with
  --> ⊢ (HP sh_ 0).coeff k = hc 0 k
  | zero => rw [hc]; /-> ⊢ (HP sh_ 0).coeff k = if 0 = 0 then ↑(if k = 0 then 1 else 0) else if 0 < k then 0 else (2 * sh_ * if k = 0 then 0 else hc (0 - 1) (k - 1)) - if k + 1 < 0 then ↑(k + 1) * hc (0 - 1) (k + 1) else 0 -/ simp [HP, Polynomial.coeff_one]
  | succ n i =>
    --> i : ∀ (k : ℕ), (HP sh_ n).coeff k = hc n k  ⊢ (HP sh_ (n + 1)).coeff k = hc (n + 1) k
    rw [hc, HP]; simp only [Polynomial.coeff_sub, Polynomial.coeff_C_mul, Polynomial.coeff_derivative, i]
    --> ⊢ 2 * sh_ * (Polynomial.X * HP sh_ n).coeff k - hc n (k + 1) * (↑k + 1) = if n + 1 = 0 then ↑(if k = 0 then 1 else 0) else if n + 1 < k then 0 else (2 * sh_ * if k = 0 then 0 else hc (n + 1 - 1) (k - 1)) - if k + 1 < n + 1 then ↑(k + 1) * hc (n + 1 - 1) (k + 1) else 0
    have := hc_z n (k+1); have := hc_z n (k-1)
    --> this✝ : n < k + 1 ∨ (n + (k + 1)) % 2 = 1 → hc n (k + 1) = 0
    --> this : n < k - 1 ∨ (n + (k - 1)) % 2 = 1 → hc n (k - 1) = 0
    cases k <;> simp [i] <;> grind
lemma hf_eq {v} (hs : s < 8) (hv : v < sz s nP) (x) : hf sh_ (1/2) (X s v) x = PL s nP (fun i => h3 s i v) x := by
  have I := (X_in hs nP_le hv).1
  --> I : In s nP (X s v)
  simp only [PL, h3, X0, X1, X2]; generalize X s v = n at *
  --> n : MI;  I : In s nP n
  --> ⊢ hf sh_ (1 / 2) n x = ∑ x_1 ∈ range (sz s nP), hc (n 0) (X s x_1 0) * hc (n 1) (X s x_1 1) * hc (n 2) (X s x_1 2) * mg (X s x_1) x
  have e (n y) : (HP sh_ n).eval y = ∑ k ∈ range (n+1), hc n k * y^k := by
    rw [Polynomial.eval_eq_sum_range' (n := n+1) (Nat.lt_succ_of_le (Polynomial.natDegree_le_iff_coeff_eq_zero.2 fun k h => by rw [hc_eq, hc_z _ _ (.inl h)]))]; /-> ⊢ ∑ i ∈ range (n + 1), (HP sh_ n).coeff i * y ^ i = ∑ k ∈ range (n + 1), hc n k * y ^ k -/ simp only [hc_eq]
  simp only [hf, pg_eq, e, prod_univ_sum, sum_mul, prod_mul_distrib]
  --> ⊢ ∑ i ∈ Fintype.piFinset fun i => range (n i + 1), ((∏ x, hc (n x) (i x)) * ∏ x_1, x.ofLp x_1 ^ i x_1) * gau (1 / 2) x = …
  refine (hasSum_sum_of_ne_finset_zero fun α h => ?_).unique ((LS hs nP_le fun _ α => hc (n 0) (α 0) * hc (n 1) (α 1) * hc (n 2) (α 2) * mg α x).congr_fun fun α => ?_)
  --> α : Fin 3 → ℕ;  h : α ∉ Fintype.piFinset fun i => range (n i + 1)
  --> ⊢ ((∏ x, hc (n x) (α x)) * ∏ x_1, x.ofLp x_1 ^ α x_1) * gau (1 / 2) x = 0
  · simp only [Fintype.mem_piFinset, mem_range, not_forall] at h; obtain ⟨d,h⟩ := h
    --> d : Fin 3;  h : ¬α d < n d + 1
    rw [prod_eq_zero (mem_univ d) (hc_z _ _ (by omega))]; /-> ⊢ (0 * ∏ x_1, x.ofLp x_1 ^ α x_1) * gau (1 / 2) x = 0 -/ simp
  --> α : MI
  --> ⊢ ((∏ x, hc (n x) (α x)) * ∏ x_1, x.ofLp x_1 ^ α x_1) * gau (1 / 2) x = if In s nP α then hc (n 0) (α 0) * hc (n 1) (α 1) * hc (n 2) (α 2) * mg α x else 0
  rw [Fin.prod_univ_three]; split_ifs with h; simp only [mg, mo]; /-> h : In s nP α  ⊢ (… * ∏ x_1, x.ofLp x_1 ^ α x_1) * gau (1 / 2) x = hc (n 0) (α 0) * hc (n 1) (α 1) * hc (n 2) (α 2) * ((∏ x_1, x.ofLp x_1 ^ α x_1) * gau (1 / 2) x) -/ ring
  --> h : ¬In s nP α
  --> ⊢ (hc (n 0) (α 0) * hc (n 1) (α 1) * hc (n 2) (α 2) * ∏ x_1, x.ofLp x_1 ^ α x_1) * gau (1 / 2) x = 0
  by_contra c; simp only [mul_eq_zero, not_or] at c
  --> c : (((¬hc (n 0) (α 0) = 0 ∧ ¬hc (n 1) (α 1) = 0) ∧ ¬hc (n 2) (α 2) = 0) ∧ ¬∏ x_1, x.ofLp x_1 ^ α x_1 = 0) ∧ ¬gau (1 / 2) x = 0
  --> ⊢ False
  have := mt (hc_z _ _) c.1.1.1.1; have := mt (hc_z _ _) c.1.1.1.2; have := mt (hc_z _ _) c.1.1.2
  --> this✝¹ : ¬(n 0 < α 0 ∨ (n 0 + α 0) % 2 = 1);  this✝ : ¬(n 1 < α 1 ∨ (n 1 + α 1) % 2 = 1)
  --> this : ¬(n 2 < α 2 ∨ (n 2 + α 2) % 2 = 1)
  unfold In cl at I h; /-> I : n 0 % 2 + 2 * (n 1 % 2) + 4 * (n 2 % 2) = s ∧ n 0 + n 1 + n 2 ≤ nP;  h : ¬(α 0 % 2 + 2 * (α 1 % 2) + 4 * (α 2 % 2) = s ∧ α 0 + α 1 + α 2 ≤ nP) -/ omega
def v1 (x : Space) := KK 0 1 ‖x‖ - VB (bs 0*‖x‖) - lam
lemma v1_md : Md v1 := by
  have d : Dc fun x : Space => KK 0 1 ‖x‖ := by
    simp only [KK, sum_range]
    --> ⊢ Dc fun x => ∑ i, ∑ i_1, kc 0 1 ↑i ↑i_1 * g1 (ka 0 1 ↑i ↑i_1) ‖x‖
    exact .sum _ fun k => .sum _ fun l => (Dc.gau (by have := f_ca 0 two_pos k k.2; have := f_ca 1 one_lt_two l l.2; unfold ka; positivity)).cm _
  obtain ⟨C,c⟩ := d.bd; obtain ⟨m,k,D,h⟩ := VB_md bs0
  --> C : ℝ;  c : ∀ (x : Space), |KK 0 1 ‖x‖| ≤ C;  m : Measurable fun x => VB (bs 0 * ‖x‖);  k : ℕ;  D : ℝ
  --> h : ∀ (x : Space), |(fun x => VB (bs 0 * ‖x‖)) x| ≤ D * (1 + ‖x‖) ^ k
  refine ⟨(d.1.sub m).sub measurable_const,k,C+D+|lam|,fun x => ?_⟩
  --> x : Space  ⊢ |v1 x| ≤ (C + D + |lam|) * (1 + ‖x‖) ^ k
  have : 1 ≤ (1+‖x‖)^k := one_le_pow₀ (by simp)
  unfold v1; grw [abs_sub, abs_sub, h x, c x]; /-> ⊢ C + D * (1 + ‖x‖) ^ k + |lam| ≤ (C + D + |lam|) * (1 + ‖x‖) ^ k -/ nlinarith [abs_nonneg lam, (abs_nonneg _).trans (c x)]
lemma q1_le (x : Space) : 1/qs 1 ‖x‖ ≤ v1 x + be * (gau (1-sh_) x * (2*sh_*(nP+1:ℕ)+3*(2*sh_-1) - (2*sh_-1)*‖x‖^2)) := by
  obtain ⟨j,a,b,c,d⟩ := qs_c 1 (norm_nonneg x)
  --> j : ℕ;  a : j ≤ nR;  b : 1 / qs 1 ‖x‖ = wv 1 j;  c : rg j ≤ ‖x‖;  d : j < nR → ‖x‖ < rg (j + 1)
  obtain ⟨p,q,r⟩ := f_par
  --> p : 0 ≤ be;  q : 0.5 ≤ sh_;  r : sh_ < 1
  have t : 0 < 1-sh_ := by linarith
  have m : 0 ≤ 2*sh_-1 := by linarith
  have s0 : 0 < sh_ := by linarith
  have A : 0 ≤ 2*sh_*(nP+1:ℕ)+3*(2*sh_-1) := by positivity
  have g := gau_pos (1-sh_) x
  --> g : 0 < gau (1 - sh_) x
  rw [b, wv, if_neg one_ne_zero, if_pos rfl]; refine add_le_add ?_ (mul_le_mul_of_nonneg_left ?_ p)
  --> ⊢ -ub 1 (-1) j - vb (bs 0 * rg j) - lam ≤ v1 x
  · have : _ ≤ vb _ := VB_le (mul_nonneg bs0.le (rg0 a)) (mul_le_mul_of_nonneg_left c bs0.le)
    --> this : VB (bs 0 * ‖x‖) ≤ vb (bs 0 * rg j)
    unfold v1; /-> ⊢ -ub 1 (-1) j - vb (bs 0 * rg j) - lam ≤ KK 0 1 ‖x‖ - VB (bs 0 * ‖x‖) - lam -/ linarith [ub_le one_lt_two (-1) a c d]
  --> ⊢ (if j < nR then th (j + 1) * (2 * sh_ * ↑(nP + 1) + 3 * (2 * sh_ - 1)) - (2 * sh_ - 1) * (rg (j + 1) ^ 2 * th j) else -(2 * sh_ - 1) * (2 / ((1 - sh_) ^ 2 * rg j ^ 2))) ≤ gau (1 - sh_) x * …
  split_ifs with e
  --> e : j < nR
  --> ⊢ th (j + 1) * (2 * sh_ * ↑(nP + 1) + 3 * (2 * sh_ - 1)) - (2 * sh_ - 1) * (rg (j + 1) ^ 2 * th j) ≤ gau (1 - sh_) x * (2 * sh_ * ↑(nP + 1) + 3 * (2 * sh_ - 1) - (2 * sh_ - 1) * ‖x‖ ^ 2)
  · have h1 : th (j+1) ≤ gau (1-sh_) x := g1_le t.le (norm_nonneg x) (d e).le
    have h2 : gau (1-sh_) x ≤ th j := g1_le t.le (rg0 a) c
    grw [h1, ← h2, ← (d e).le]; /-> ⊢ gau (1 - sh_) x * … - (2 * sh_ - 1) * (‖x‖ ^ 2 * gau (1 - sh_) x) ≤ … -/ linarith
  --> e : ¬j < nR
  --> ⊢ -(2 * sh_ - 1) * (2 / ((1 - sh_) ^ 2 * rg j ^ 2)) ≤ gau (1 - sh_) x * (2 * sh_ * ↑(nP + 1) + 3 * (2 * sh_ - 1) - (2 * sh_ - 1) * ‖x‖ ^ 2)
  · obtain rfl : j = nR := by omega
    --> ⊢ -(2 * sh_ - 1) * (2 / ((1 - sh_) ^ 2 * rg nR ^ 2)) ≤ …
    have := f_rg.2.2
    --> this : 0 < rg nR
    have k : ‖x‖^2 * gau (1-sh_) x ≤ 2/((1-sh_)^2*rg nR^2) := by
      rw [gau, neg_mul, Real.exp_neg, ← div_eq_mul_inv, div_le_div_iff₀ (by positivity) (by positivity)]; grw [c]
      --> ⊢ ‖x‖ ^ 2 * ((1 - sh_) ^ 2 * ‖x‖ ^ 2) ≤ 2 * Real.exp ((1 - sh_) * ‖x‖ ^ 2)
      have z : 0 ≤ (1-sh_)*‖x‖^2 := by positivity
      linarith [Real.quadratic_le_exp_of_nonneg z]
    nlinarith [mul_le_mul_of_nonneg_left k m, mul_nonneg g.le A]
lemma q2_le (x : Space) : 1/qs 2 ‖x‖ ≤ 1/(2*bs 0^2) - be * gau (1-sh_) x := by
  obtain ⟨j,a,b,c,d⟩ := qs_c 2 (norm_nonneg x)
  --> j : ℕ;  a : j ≤ nR;  b : 1 / qs 2 ‖x‖ = wv 2 j;  c : rg j ≤ ‖x‖;  d : j < nR → ‖x‖ < rg (j + 1)
  obtain ⟨p,q,r⟩ := f_par
  --> p : 0 ≤ be;  q : 0.5 ≤ sh_;  r : sh_ < 1
  have h2 : gau (1-sh_) x ≤ th j := g1_le (by linarith) (rg0 a) c
  rw [b, wv, if_neg (by omega), if_neg (by omega)]; /-> ⊢ 1 / (2 * bs 0 ^ 2) - be * th j ≤ 1 / (2 * bs 0 ^ 2) - be * gau (1 - sh_) x -/ gcongr
lemma oneB : OneB (fun p : Fin (no 0) => ph 0 p) (1/(2*bs 0^2)) v1 fun p q => ht p q := fun u df h dd => by
  --> ⊢ ∑ p, ∑ q, (fun p q => ht ↑p ↑q) p q * ((∫ (x : Space), (fun p => ph 0 ↑p) p x * u x) * ∫ (x : Space), (fun p => ph 0 ↑p) q x * u x) ≤ ∫ (x : Space), 1 / (2 * bs 0 ^ 2) * ∑ d, pd d u x ^ 2 + v1 x * u x ^ 2
  obtain ⟨p,q,r⟩ := f_par
  --> p : 0 ≤ be;  q : 0.5 ≤ sh_;  r : sh_ < 1
  obtain ⟨a,a1,a2⟩ := osc (s := sh_) (by linarith) r df h dd (nP+1) (((range 8).sigma fun s => range (sz s nP)).image fun z => X z.1 z.2) fun n k => by
    --> n : MI;  k : n ∉ image (fun z => X z.fst z.snd) ((range 8).sigma fun s => range (sz s nP))
    --> ⊢ nP + 1 ≤ dg n
    by_contra c; have := in_X (α := n) nP_le ⟨rfl,by unfold dg at c; /-> c : ¬nP + 1 ≤ n 0 + n 1 + n 2  ⊢ n 0 + n 1 + n 2 ≤ nP -/ omega⟩
    --> c : ¬nP + 1 ≤ dg n;  this : ID n < sz (cl (n 0) (n 1) (n 2)) nP ∧ X (cl (n 0) (n 1) (n 2)) (ID n) = n
    --> ⊢ False
    exact k (mem_image.2 ⟨⟨_,ID n⟩,mem_sigma.2 ⟨mem_range.2 (cl8 ..),mem_range.2 this.1⟩,this.2⟩)
  --> a : ℝ
  --> a1 : HI (fun x => gau (1 - sh_) x * (∑ d, pd d u x ^ 2 - (2 * sh_ * ↑(nP + 1) + 3 * (2 * sh_ - 1) - (2 * sh_ - 1) * ‖x‖ ^ 2) * u x ^ 2)) a
  --> a2 : 0 ≤ a + ∑ n ∈ image (fun z => X z.fst z.snd) ((range 8).sigma fun s => range (sz s nP)), 2 * sh_ * (↑(nP + 1) - ↑(dg n)) / Hn sh_ n * (∫ (x : Space), hf sh_ (1 / 2) n x * u x) ^ 2
  rw [sum_image (by
    --> ⊢ Set.InjOn (fun z => X z.fst z.snd) ↑((range 8).sigma fun s => range (sz s nP))
    rintro ⟨s,i⟩ a ⟨t,j⟩ b e; simp at a b e; have a := X_in a.1 nP_le a.2; have b := X_in b.1 nP_le b.2
    --> a1 : HI (fun x => gau (1 - sh_) x * (∑ d, pd d u x ^ 2 - (2 * sh_ * ↑(nP + 1) + 3 * (2 * sh_ - 1) - (2 * sh_ - 1) * ‖x‖ ^ 2) * u x ^ 2)) a✝¹
    --> a2 : 0 ≤ a✝¹ + …;  s i t j : ℕ;  e : X s i = X t j;  a✝ : s < 8 ∧ i < sz s nP
    --> b✝ : t < 8 ∧ j < sz t nP;  a : In s nP (X s i) ∧ ID (X s i) = i;  b : In t nP (X t j) ∧ ID (X t j) = j
    --> ⊢ ⟨s, i⟩ = ⟨t, j⟩
    rw [e] at a; simp [a.1.1.symm.trans b.1.1, a.2.symm.trans b.2]), sum_sigma] at a2
  --> a2 : 0 ≤ a + ∑ a ∈ range 8, ∑ s ∈ range (sz a nP), 2 * sh_ * (↑(nP + 1) - ↑(dg (X ⟨a, s⟩.fst ⟨a, s⟩.snd))) / Hn sh_ (X ⟨a, s⟩.fst ⟨a, s⟩.snd) * (∫ (x : Space), hf sh_ (1 / 2) (X ⟨a, s⟩.fst ⟨a, s⟩.snd) x * u x) ^ 2
  refine le_trans ?_ (((((qs_md (w := 1) (by omega)).dc h.sq).hi.add (HI.su fun d => ((qs_md (w := 2) (by omega)).dc (dd d).sq).hi)).add (a1.cm be)).le (((Dc.sum _ fun d => (dd d).sq).cm _).add (v1_md.dc h.sq)).hi fun x => by
    --> x : Space
    --> ⊢ 1 / qs 1 ‖x‖ * u x ^ 2 + ∑ i, 1 / qs 2 ‖x‖ * pd i u x ^ 2 + be * (gau (1 - sh_) x * (∑ d, pd d u x ^ 2 - (2 * sh_ * ↑(nP + 1) + 3 * (2 * sh_ - 1) - (2 * sh_ - 1) * ‖x‖ ^ 2) * u x ^ 2)) ≤ 1 / (2 * bs 0 ^ 2) * ∑ i, pd i u x ^ 2 + v1 x * u x ^ 2
    rw [← mul_sum]; grw [q1_le, q2_le]; /-> ⊢ (v1 x + be * (gau (1 - sh_) x * …)) * u x ^ 2 + (1 / (2 * bs 0 ^ 2) - be * gau (1 - sh_) x) * ∑ i, pd i u x ^ 2 + be * (gau (1 - sh_) x * (∑ d, pd d u x ^ 2 - (2 * sh_ * ↑(nP + 1) + 3 * (2 * sh_ - 1) - (2 * sh_ - 1) * ‖x‖ ^ 2) * u x ^ 2)) ≤ … -/ linarith)
  --> ⊢ … ≤ ((∫ (x : Space), 1 / qs 1 ‖x‖ * u x ^ 2) + ∑ i, ∫ (x : Space), 1 / qs 2 ‖x‖ * pd i u x ^ 2) + be * a
  let z (s i) := Dv u (X s i)
  have b1 (d : Fin 3) : ∑ s ∈ range 8, ∑ v ∈ range (sz (xr s (2^d.1)) (nP-1)), (∑ i ∈ range (sz s nP), ld d s i v * z s i)^2 ≤ ∫ x, 1/qs 2 ‖x‖ * pd d u x^2 := by
    have I : ∀ s ∈ range 8, xr (xr s (2^d.1)) (2^d.1) = s := by revert d; /-> ⊢ ∀ (d : Fin 3), ∀ s ∈ range 8, xr (xr s (2 ^ ↑d)) (2 ^ ↑d) = s -/ decide
    exact (sum_nbij' (xr · (2^d.1)) (xr · (2^d.1)) (by simp [xr8]) (by simp [xr8]) I I fun s hs => sr fun v _ => by rw [ld_eq df h d (dd d) (mr hs)]).trans_le (bessel one_lt_two (dd d))
  refine le_trans ?_ (add_le_add (add_le_add (bessel two_pos h) (sum_le_sum fun d _ => b1 d)) (mul_le_mul_of_nonneg_left (neg_le_iff_add_nonneg.2 a2) p))
  let c (s p) := ∑ i ∈ range (sz s nP), z s i * oe s p i
  have ce (s) (hs : s < 8) (p) : c s p = if oc 0 p = s then ∫ x, ph 0 p x * u x else 0 := by
    split_ifs with e; swap; /-> e : ¬oc 0 p = s  ⊢ c s p = 0 -/ simp [c, oe, e]
    --> e : oc 0 p = s  ⊢ c s p = ∫ (x : Space), ph 0 p x * u x
    unfold ph PL; refine Eq.trans ?_ (HI.lin _ _ fun i _ => Dv_hi h _).e.symm
    --> ⊢ c s p = ∑ i ∈ range (sz (oc 0 p) (od 0)), orb 0 p i * Dv u (X (oc 0 p) i)
    rw [e]; /-> ⊢ c s p = ∑ i ∈ range (sz s (od 0)), orb 0 p i * Dv u (X s i) -/ refine (sum_subset (range_mono (f_sz s hs).2) fun i _ n => by simp [oe, mem_range.not.1 n]).symm.trans (sr fun i hi => by simp [oe, e, hi, z, mul_comm])
  trans ∑ s ∈ range 8, ∑ q ∈ range (no 0), ∑ p ∈ range (no 0), c s q * hd q p * c s p
  --> ⊢ … ≤ ∑ s ∈ range 8, ∑ q ∈ range (no 0), ∑ p ∈ range (no 0), c s q * hd q p * c s p
  · rw [← sc3]; simp only [sum_range (n := no 0)]; refine (sum_congr rfl fun p _ => sum_congr rfl fun q _ => ?_).le
    --> p : Fin (no 0);  x✝¹ : p ∈ univ;  q : Fin (no 0);  x✝ : q ∈ univ
    --> ⊢ ht ↑p ↑q * ((∫ (x : Space), ph 0 (↑p) x * u x) * ∫ (x : Space), ph 0 (↑q) x * u x) = ∑ k ∈ range 8, c k ↑p * hd ↑p ↑q * c k ↑q
    have o := f_oc 0 two_pos p p.2
    --> o : oc 0 ↑p < 8
    rw [sr1 o fun s hs n => by simp [ce s hs, n.symm], ce _ o, ce _ o, ht]; /-> ⊢ (if oc 0 ↑p = oc 0 ↑q then hd ↑p ↑q else 0) * … = (if oc 0 ↑p = oc 0 ↑p then ∫ (x : Space), ph 0 (↑p) x * u x else 0) * hd ↑p ↑q * if oc 0 ↑q = oc 0 ↑p then ∫ (x : Space), ph 0 (↑q) x * u x else 0 -/ split_ifs <;> first | ring1 | omega
  rw [sum_comm (s := univ), mul_neg, mul_sum, ← sum_neg_distrib, ← sum_add_distrib, ← sum_add_distrib]; refine srl fun s hs => ?_
  --> s : ℕ;  hs : s < 8  ⊢ (long)
  have k := f_one s hs (z s)
  --> ⊢ (long)
  simp only [mul_sub, sub_mul, sum_sub_distrib, sub_nonneg] at k
  --> k : ∑ x ∈ range (sz s nP), ∑ x_1 ∈ range (sz s nP), (z s x * if x_1 < sz s (od 0) then ∑ p ∈ range (no 0), oe s p x * oh s x_1 p else 0) * z s x_1 ≤ ∑ x ∈ range (sz s nP), ∑ x_1 ∈ range (sz s nP), (z s x * if x_1 < x then 2 * m0 s x x_1 else if x = x_1 then m0 s x x_1 else 0) * z s x_1
  --> ⊢ (long)
  refine le_trans (le_of_eq ?_) (k.trans (le_of_eq ?_))
  --> ⊢ ∑ q ∈ range (no 0), ∑ p ∈ range (no 0), c s q * hd q p * c s p = ∑ x ∈ range (sz s nP), ∑ x_1 ∈ range (sz s nP), (z s x * if x_1 < sz s (od 0) then ∑ p ∈ range (no 0), oe s p x * oh s x_1 p else 0) * z s x_1
  · rw [sqsum]; sc; congr 2; split_ifs with e; unfold oh; sms; rw [sum_comm]; scr; /-> x✝² : x✝³ ∈ range (sz s nP);  x✝ : x✝¹ ∈ range (sz s nP);  e : ¬x✝¹ < sz s (od 0)  ⊢ ∑ x ∈ range (no 0), (∑ x_1 ∈ range (no 0), oe s x_1 x✝³ * hd x_1 x) * oe s x x✝¹ = 0 -/ simp [oe, e]
  trans ∑ i ∈ range (sz s nP), ∑ j ∈ range (sz s nP), z s i * m0 s i j * z s j
  --> ⊢ ∑ x ∈ range (sz s nP), ∑ x_1 ∈ range (sz s nP), (z s x * if x_1 < x then 2 * m0 s x x_1 else if x = x_1 then m0 s x x_1 else 0) * z s x_1 = ∑ i ∈ range (sz s nP), ∑ j ∈ range (sz s nP), z s i * m0 s i j * z s j
  · have e (i j) : m0 s i j = m0 s j i := by unfold m0; /-> ⊢ ∑ v ∈ range (sz s nP), ll 0 s v i * ll 0 s v j + ∑ d ∈ range 3, ∑ v ∈ range (sz (xr s (2 ^ d)) (nP - 1)), ld d s i v * ld d s j v - be * ∑ v ∈ range (sz s nP), hw s v * (h3 s i v * h3 s j v) = ∑ v ∈ range (sz s nP), ll 0 s v j * ll 0 s v i + ∑ d ∈ range 3, ∑ v ∈ range (sz (xr s (2 ^ d)) (nP - 1)), ld d s j v * ld d s i v - be * ∑ v ∈ range (sz s nP), hw s v * (h3 s j v * h3 s i v) -/ simp only [mul_comm]
    apply mul_left_cancel₀ (two_ne_zero (α := ℝ)); rw [two_mul, two_mul]; nth_rw 1 [sum_comm]; simp only [← sum_add_distrib]
    --> ⊢ ∑ x ∈ range (sz s nP), ∑ x_1 ∈ range (sz s nP), ((z s x_1 * if x < x_1 then 2 * m0 s x_1 x else if x_1 = x then m0 s x_1 x else 0) * z s x + …) = ∑ x ∈ range (sz s nP), ∑ x_1 ∈ range (sz s nP), (z s x * m0 s x x_1 * z s x_1 + z s x * m0 s x x_1 * z s x_1)
    refine sr fun i _ => sr fun j _ => ?_; rw [e j i]; /-> i : ℕ;  x✝¹ : i < sz s nP;  j : ℕ;  x✝ : j < sz s nP  ⊢ (z s j * if i < j then 2 * m0 s i j else if j = i then m0 s i j else 0) * z s i + (z s i * if j < i then 2 * m0 s i j else if i = j then m0 s i j else 0) * z s j = z s i * m0 s i j * z s j + z s i * m0 s i j * z s j -/ split_ifs <;> first | ring1 | omega
  simp only [m0, mul_sub, sub_mul, mul_add, add_mul, sum_add_distrib, sum_sub_distrib]; rw [sub_eq_add_neg]; refine congrArg₂ _ (congrArg₂ _ ?_ ?_) (congrArg _ ?_)
  --> ⊢ ∑ x ∈ range (sz s nP), ∑ x_1 ∈ range (sz s nP), (z s x * ∑ v ∈ range (sz s nP), ll 0 s v x * ll 0 s v x_1) * z s x_1 = ∑ v ∈ range (sz s (nP - 0)), (∑ i ∈ range (sz s (nP - 0)), ll 0 s v i * Dv u (X s i)) ^ 2
  · simp only [sqs]; sms; rw [sc3]; /-> ⊢ ∑ k ∈ range (sz s nP), ∑ i ∈ range (sz s nP), ∑ j ∈ range (sz s nP), z s i * (ll 0 s k i * ll 0 s k j) * z s j = ∑ x ∈ range (sz s (nP - 0)), ∑ i ∈ range (sz s (nP - 0)), ∑ j ∈ range (sz s (nP - 0)), Dv u (X s i) * (ll 0 s x i * ll 0 s x j) * Dv u (X s j) -/ rfl
  --> ⊢ ∑ x ∈ range (sz s nP), ∑ x_1 ∈ range (sz s nP), (z s x * ∑ d ∈ range 3, ∑ v ∈ range (sz (xr s (2 ^ d)) (nP - 1)), ld d s x v * ld d s x_1 v) * z s x_1 = ∑ x, ∑ v ∈ range (sz (xr s (2 ^ ↑x)) (nP - 1)), (∑ i ∈ range (sz s nP), ld (↑x) s i v * z s i) ^ 2
  · simp only [sqs]; sms; rw [sc3, sum_range]; refine sum_congr rfl fun _ _ => ?_; /-> x✝¹ : Fin 3;  x✝ : x✝¹ ∈ univ  ⊢ ∑ i ∈ range (sz s nP), ∑ j ∈ range (sz s nP), ∑ i_1 ∈ range (sz (xr s (2 ^ ↑x✝¹)) (nP - 1)), z s i * (ld (↑x✝¹) s i i_1 * ld (↑x✝¹) s j i_1) * z s j = ∑ x ∈ range (sz (xr s (2 ^ ↑x✝¹)) (nP - 1)), ∑ i ∈ range (sz s nP), ∑ j ∈ range (sz s nP), z s i * (ld (↑x✝¹) s i x * ld (↑x✝¹) s j x) * z s j -/ rw [sc3]
  --> ⊢ ∑ x ∈ range (sz s nP), ∑ x_1 ∈ range (sz s nP), z s x * (be * ∑ v ∈ range (sz s nP), hw s v * (h3 s x v * h3 s x_1 v)) * z s x_1 = be * ∑ x ∈ range (sz s nP), (2 * sh_ * ↑(nP + 1) - 2 * sh_ * ↑(dg (X s x))) / Hn sh_ (X s x) * (∫ (x_1 : Space), hf sh_ (1 / 2) (X s x) x_1 * u x_1) ^ 2
  · sms; rw [sc3]; refine sr fun v hv => ?_
    --> v : ℕ;  hv : v < sz s nP
    --> ⊢ ∑ i ∈ range (sz s nP), ∑ j ∈ range (sz s nP), z s i * (be * (hw s v * (h3 s i v * h3 s j v))) * z s j = be * ((2 * sh_ * ↑(nP + 1) - 2 * sh_ * ↑(dg (X s v))) / Hn sh_ (X s v) * (∫ (x : Space), hf sh_ (1 / 2) (X s v) x * u x) ^ 2)
    simp only [hf_eq hs hv, PL]; rw [(HI.lin _ _ fun i _ => Dv_hi h _).e, sqs]; sms; sc
    --> x✝² : x✝³ ∈ range (sz s nP);  x✝ : x✝¹ ∈ range (sz s nP)
    --> ⊢ z s x✝³ * (be * (hw s v * (h3 s x✝³ v * h3 s x✝¹ v))) * z s x✝¹ = be * (… * (Dv u (X s x✝³) * (h3 s x✝³ v * h3 s x✝¹ v) * Dv u (X s x✝¹)))
    simp only [hw, h1, Hn, hn, Fin.prod_univ_three, de, dg, X0, X1, X2, z]; push_cast; ring
end Numerics
end

noncomputable section -- Cert
lemma sab {ι} {S : Finset ι} {f : ι → ℝ} {b : ℝ} {N : ℕ} (c : S.card ≤ N) (h0 : 0 ≤ b) (h : ∀ i ∈ S, |f i| ≤ b) : |∑ i ∈ S, f i| ≤ N * b := by
  grw [abs_sum_le_sum_abs, sum_le_sum h, sum_const, nsmul_eq_mul, c]
lemma rab {n N : ℕ} {f : ℕ → ℝ} (b : ℝ) (c : n ≤ N) (h0 : 0 ≤ b) (h : ∀ i < n, |f i| ≤ b) : |∑ i ∈ range n, f i| ≤ N * b := sab (by simpa) h0 fun i k => h i (mr k)
lemma sab2 {ι} {S : Finset ι} {f : ι → ι → ℝ} (b : ℝ) {N : ℕ} (c : S.card ≤ N) (h0 : 0 ≤ b) (h : ∀ i ∈ S, ∀ j ∈ S, |f i j| ≤ b) : |∑ i ∈ S, ∑ j ∈ S, f i j| ≤ N * (N * b) :=
  sab c (by positivity) fun i k => sab c h0 (h i k)
lemma mab {a b A B : ℝ} (h : |a| ≤ A) (k : |b| ≤ B) : |a*b| ≤ A*B := by rw [abs_mul]; exact mul_le_mul h k (abs_nonneg _) ((abs_nonneg _).trans h)
lemma bab {a b a' b' m A M e : ℝ} (h : |a| ≤ A) (k : |b| ≤ A) (l : |m| ≤ M) (h' : |a-a'| ≤ e) (k' : |b-b'| ≤ e) : |a*m*b - a'*m*b'| ≤ M*e*(2*A+e) := by
  rw [show a*m*b - a'*m*b' = (a-a')*m*b + a*m*(b-b') - (a-a')*m*(b-b') by ring]
  --> ⊢ |(a - a') * m * b + a * m * (b - b') - (a - a') * m * (b - b')| ≤ M * e * (2 * A + e)
  grw [abs_sub, abs_add_le, mab (mab h' l) k, mab (mab h l) k', mab (mab h' l) k']; /-> ⊢ e * M * A + A * M * e + e * M * e ≤ M * e * (2 * A + e) -/ linarith
lemma sle {n k : ℕ} {f : ℕ → ℝ} {b} (h : ∑ i ∈ range n, f i ≤ b) (p : ∀ i, 0 ≤ f i) (hk : k < n) : f k ≤ b := (single_le_sum (fun i _ => p i) (mem_range.2 hk)).trans h
lemma bilsw {ι κ} (S : Finset ι) (T : Finset κ) (L : κ → ι → ℝ) (M : ι → ι → ℝ) (y z : κ → ℝ) :
    ∑ i ∈ S, ∑ j ∈ S, (∑ v ∈ T, y v * L v i) * M i j * (∑ v ∈ T, z v * L v j) = ∑ u ∈ T, ∑ v ∈ T, y u * (∑ j ∈ S, (∑ i ∈ S, L u i * M i j) * L v j) * z v := by
  simp only [sum_mul]; simp only [mul_sum, sum_mul]; rw [sc4]; refine sum_congr rfl fun _ _ => sum_congr rfl fun _ _ => ?_; rw [sum_comm]; /-> x✝³ : κ;  x✝² : x✝³ ∈ T;  x✝¹ : κ;  x✝ : x✝¹ ∈ T  ⊢ ∑ y_1 ∈ S, ∑ x ∈ S, y x✝³ * L x✝³ x * M x y_1 * (z x✝¹ * L x✝¹ y_1) = ∑ x ∈ S, ∑ i ∈ S, y x✝³ * (L x✝³ i * M i x * L x✝¹ x) * z x✝¹ -/ scr
lemma sc3' {ι} (s : Finset ℕ) (t : ℕ → Finset ℕ) (u : Finset ι) (f : ℕ → ℕ → ι → ℝ) : ∑ i ∈ s, ∑ j ∈ t i, ∑ k ∈ u, f i j k = ∑ k ∈ u, ∑ i ∈ s, ∑ j ∈ t i, f i j k :=
  (sum_congr rfl fun _ _ => sum_comm).trans sum_comm
namespace Numerics
variable [Fact Facts] {J M u v w x p q r s i j : ℕ}
lemma nJ50 : nJ ≤ 50 := f_size.2.2.1
lemma nM50 (h : J < nJ) : nM J ≤ 50 := by have := nJ50; unfold nM; /-> this : nJ ≤ 50  ⊢ 2 * (J / 2) + 1 ≤ 50 -/ omega
lemma cC_z (h : ¬mem J (al u) (al v) = 1) (M) : cC J M u v = 0 := by simp [cC, cc, h]
lemma cC_sum (J u v) (F : ℕ → ℝ) : ∑ M ∈ range (nM J), cC J M u v * F M = ∑ k ∈ range 2, cc u v J k * F (mk u v k) := by
  simp only [cC, add_mul, sum_add_distrib, ite_mul, zero_mul, sum_ite_eq, mem_range, sum_range_succ, sum_range_zero, zero_add]
  --> ⊢ ((if mk u v 0 < nM J then cc u v J 0 * F (mk u v 0) else 0) + if mk u v 1 < nM J then cc u v J 1 * F (mk u v 1) else 0) = cc u v J 0 * F (mk u v 0) + cc u v J 1 * F (mk u v 1)
  congr 1 <;> split_ifs with h <;> simp [cc, h]
lemma tT_eq (J u v w x) : tT J u v w x = ∑ M ∈ range (nM J), cC J M u v * cC J M w x := by
  unfold tT; split_ifs with h; rw [cC_sum]; /-> h : ¬(mem J (al u) (al v) = 1 ∧ mem J (al w) (al x) = 1)  ⊢ 0 = ∑ M ∈ range (nM J), cC J M u v * cC J M w x -/ obtain h|h := not_and_or.1 h <;> simp [cC_z h]
lemma tT_m (h : meet u v w x = 0) (J) : tT J u v w x = 0 := by
  simp [meet] at h; /-> h : ¬mk u v 0 = mk w x 0 ∧ ¬mk u v 0 = mk w x 1 ∧ ¬mk u v 1 = mk w x 0 ∧ ¬mk u v 1 = mk w x 1 -/ simp [tT, sum_range_succ, cC, eq_comm (a := mk w x _), h]
lemma sg2 (J) : sg J * sg J = 1 := by unfold sg m1; /-> ⊢ ((if (J / 2 + J) % 2 = 0 then 1 else -1) * if (J / 2 + J) % 2 = 0 then 1 else -1) = 1 -/ split_ifs <;> simp
lemma cC_s (hJ : J < nJ) (hu : u < na) (hv : v < na) (M) : cC J M v u = sg J * cC J M u v := by
  obtain ⟨a,b,c⟩ := f_sym u hu v hv
  --> a : mk u v 0 = mk v u 0;  b : mk u v 1 = mk v u 1
  --> c : ∀ J < nJ, mem J (al u) (al v) = mem J (al v) (al u) ∧ (mem J (al u) (al v) ≠ 1 ∨ (al u + al v) % 2 = J % 2) ∧ ∀ M < nM J, |cC J M u v| ≤ 2
  simp only [cC, cc, ← a, ← b, ← (c J hJ).1]
  have e (x y : ℝ) : sg J * ((x+sg J*y)/2) = (y+sg J*x)/2 := by linear_combination y/2*sg2 J
  simp only [mul_add, mul_ite, mul_zero, e]
def Po (J p q : ℕ) := pos J (sh p) (sh q)
lemma an_lt (h : p < no 0) : an p < na := (f_sh p h).2.1
lemma al_an (h : p < no 0) : al (an p) = sl (sh p) := (f_sh p h).2.2.1
lemma Po_ok (hJ : J < nJ) (hp : p < no 0) (hq : q < no 0) (m : mem J (al (an p)) (al (an q)) = 1) : Po J p q < dm J ∧ ea J (Po J p q) = sh p ∧ eb J (Po J p q) = sh q :=
  (f_pos J hJ _ (f_sh p hp).1 _ (f_sh q hq).1).resolve_left (by simpa [al_an, hp, hq] using m)
lemma cC_b (hJ : J < nJ) (hM : M < nM J) (hp : p < no 0) (hq : q < no 0) : |cC J M (an p) (an q)| ≤ 2 := ((f_sym _ (an_lt hp) _ (an_lt hq)).2.2 J hJ).2.2 M hM
def FB (B : ℕ → ℕ → ℕ → ℝ) (p q r s : ℕ) := ∑ J ∈ range nJ, B J (Po J p q) (Po J r s) * tT J (an p) (an q) (an r) (an s)
lemma tT_cg {a b : ℝ} (h : mem J (al u) (al v) = 1 → mem J (al w) (al x) = 1 → a = b) : a * tT J u v w x = b * tT J u v w x := by
  unfold tT; split_ifs with e; rw [h e.1 e.2]; /-> e : ¬(mem J (al u) (al v) = 1 ∧ mem J (al w) (al x) = 1)  ⊢ a * 0 = b * 0 -/ simp
lemma FB_t (B p q r s) : FB (fun J i j => B J j i) p q r s = FB B r s p q := by simp only [FB, tT_eq, mul_comm]
lemma FB_x (B : ℕ → ℕ → ℕ → ℝ) (p q) (hr : r < no 0) (hs : s < no 0) : FB (fun J i j => sg J * B J i (xi J j)) p q r s = FB B p q s r := sr fun J hJ => by
  --> ⊢ (fun J i j => sg J * B J i (xi J j)) J (Po J p q) (Po J r s) * tT J (an p) (an q) (an r) (an s) = B J (Po J p q) (Po J s r) * tT J (an p) (an q) (an s) (an r)
  refine (tT_cg (b := sg J * B J (Po J p q) (Po J s r)) fun _ m => by simp only [xi, Po_ok hJ hr hs m]; rfl).trans ?_
  --> ⊢ sg J * B J (Po J p q) (Po J s r) * tT J (an p) (an q) (an r) (an s) = …
  simp only [tT_eq, cC_s hJ (an_lt hr) (an_lt hs), mul_sum]; /-> ⊢ ∑ i ∈ range (nM J), sg J * B J (Po J p q) (Po J s r) * (cC J i (an p) (an q) * cC J i (an r) (an s)) = ∑ i ∈ range (nM J), B J (Po J p q) (Po J s r) * (cC J i (an p) (an q) * (sg J * cC J i (an r) (an s))) -/ scr
def RC (J p q r s : ℕ) := mem J (al p) (al r) = 1 ∧ mem J (al s) (al q) = 1 → |tT J p r s q - ∑ L ∈ range nJ, rt (al p) (al q) (al r) (al s) (J/2) (L/2) * tT L p q r s| ≤ tiny
lemma rec_one (hJ : J < nJ) (hp : p < na) (hq : q < p+1) (hr : r < p+1) (hs : s < p+1) : RC J p q r s := fun m => by
  --> ⊢ |tT J p r s q - ∑ L ∈ range nJ, rt (al p) (al q) (al r) (al s) (J / 2) (L / 2) * tT L p q r s| ≤ tiny
  have pa {J} (hJ : J < nJ) (p q) (hp : p < na) (hq : q < na) := ((f_sym _ hp _ hq).2.2 J hJ).2.1
  --> pa : ∀ {J : ℕ}, J < nJ → ∀ (p q : ℕ), p < na → q < na → mem J (al p) (al q) ≠ 1 ∨ (al p + al q) % 2 = J % 2
  have t0 : 0 ≤ tiny := by unfold tiny; /-> ⊢ 0 ≤ 1 / 10 ^ 60 -/ positivity
  obtain h|h|h := f_rec _ hp _ hq _ hr _ hs
  --> h : (al p + al q + al r + al s) % 2 = 1
  · have := pa hJ p r hp (by omega); have := pa hJ s q (by omega) (by omega); /-> this✝ : mem J (al p) (al r) ≠ 1 ∨ (al p + al r) % 2 = J % 2;  this : mem J (al s) (al q) ≠ 1 ∨ (al s + al q) % 2 = J % 2 -/ omega
  --> h : meet p q r s = 0 ∧ meet p r s q = 0
  · simpa [tT_m h.1, tT_m h.2]
  --> h : rerr p q r s ≤ tiny
  have := sle h (fun i => by positivity) hJ
  --> this : (if mem J (al p) (al r) = 1 ∧ mem J (al s) (al q) = 1 then |tT J p r s q - ∑ L ∈ range (nJ / 2), rt (al p) (al q) (al r) (al s) (J / 2) L * (fun L => tT L p q r s) (2 * L + (al p + al q) % 2)| else 0) ≤ tiny
  rw [if_pos m] at this; refine le_trans (le_of_eq ?_) this; congr 2
  --> this : |tT J p r s q - ∑ L ∈ range (nJ / 2), rt (al p) (al q) (al r) (al s) (J / 2) L * (fun L => tT L p q r s) (2 * L + (al p + al q) % 2)| ≤ tiny
  --> ⊢ … = ∑ L ∈ range (nJ / 2), rt (al p) (al q) (al r) (al s) (J / 2) L * (fun L => tT L p q r s) (2 * L + (al p + al q) % 2)
  have := f_even
  --> this : nJ % 2 = 0
  rw [LK _ (nJ/2) (fun L => 2*L+(al p+al q)%2) (·/2) _ (fun j h => by rw [mem_range]; omega) fun L h n => ?_]
  --> ⊢ ∑ j ∈ range (nJ / 2), rt (al p) (al q) (al r) (al s) (J / 2) ((2 * j + (al p + al q) % 2) / 2) * tT (2 * j + (al p + al q) % 2) p q r s = …
  · sc; congr 2; /-> x✝ : x✝¹ ∈ range (nJ / 2)  ⊢ (2 * x✝¹ + (al p + al q) % 2) / 2 = x✝¹ -/ omega
  --> L : ℕ;  h : L ∈ range nJ;  n : rt (al p) (al q) (al r) (al s) (J / 2) (L / 2) * tT L p q r s ≠ 0
  --> ⊢ L / 2 < nJ / 2 ∧ 2 * (L / 2) + (al p + al q) % 2 = L
  have m : mem L (al p) (al q) = 1 := by by_contra c; /-> c : ¬mem L (al p) (al q) = 1  ⊢ False -/ simp [tT, c] at n
  have := pa (mr h) p q hp (by omega); have := mr h; /-> this✝ : mem L (al p) (al q) ≠ 1 ∨ (al p + al q) % 2 = L % 2;  this : L < nJ -/ omega
lemma tT_t (J u v w x) : tT J u v w x = tT J w x u v := by simp only [tT_eq, mul_comm]
lemma tT_s (hJ : J < nJ) (hp : p < na) (hq : q < na) (hr : r < na) (hs : s < na) : tT J q p s r = tT J p q r s := by
  simp only [tT_eq, cC_s hJ hp hq, cC_s hJ hr hs]; sc; /-> x✝ : x✝¹ ∈ range (nM J)  ⊢ sg J * cC J x✝¹ p q * (sg J * cC J x✝¹ r s) = cC J x✝¹ p q * cC J x✝¹ r s -/ rw [mul_mul_mul_comm, sg2, one_mul]
lemma rec_s (hJ : J < nJ) (hp : p < na) (hq : q < na) (hr : r < na) (hs : s < na) (h : RC J q p s r ∨ RC J r s p q) : RC J p q r s := fun m => by
  --> ⊢ |tT J p r s q - ∑ L ∈ range nJ, rt (al p) (al q) (al r) (al s) (J / 2) (L / 2) * tT L p q r s| ≤ tiny
  rw [((f_sym _ hp _ hr).2.2 J hJ).1, ((f_sym _ hs _ hq).2.2 J hJ).1] at m
  --> m : mem J (al r) (al p) = 1 ∧ mem J (al q) (al s) = 1
  obtain h|h := h
  --> h : RC J q p s r
  · refine le_trans (le_of_eq ?_) (h m.symm); rw [tT_t J q, tT_s hJ hp hr hs hq]; congr 2
    --> ⊢ … = ∑ L ∈ range nJ, rt (al q) (al p) (al s) (al r) (J / 2) (L / 2) * tT L q p s r
    exact sr fun L hL => by rw [tT_s hL hp hq hr hs]; unfold rt; /-> L : ℕ;  hL : L < nJ  ⊢ (long) -/ ring
  --> h : RC J r s p q
  · refine le_trans (le_of_eq ?_) (h m); rw [tT_s hJ hp hr hs hq]; congr 2
    --> ⊢ … = ∑ L ∈ range nJ, rt (al r) (al s) (al p) (al q) (J / 2) (L / 2) * tT L r s p q
    exact sr fun L hL => by rw [tT_t L r]; unfold rt; ring
lemma rec_all (hJ : J < nJ) (hp : p < na) (hq : q < na) (hr : r < na) (hs : s < na) : RC J p q r s := by
  obtain ⟨a,b,c⟩|⟨a,b,c⟩|⟨a,b,c⟩|⟨a,b,c⟩ : (q < p+1 ∧ r < p+1 ∧ s < p+1) ∨ (p < q+1 ∧ s < q+1 ∧ r < q+1) ∨ (s < r+1 ∧ p < r+1 ∧ q < r+1) ∨ (r < s+1 ∧ q < s+1 ∧ p < s+1) := by omega
  · exact rec_one hJ hp a b c
  · exact rec_s hJ hp hq hr hs (.inl (rec_one hJ hq a b c))
  · exact rec_s hJ hp hq hr hs (.inr (rec_one hJ hr a b c))
  · exact rec_s hJ hp hq hr hs (.inl (rec_s hJ hq hp hs hr (.inr (rec_one hJ hs a b c))))
section
variable (hp : p < no 0) (hq : q < no 0) (hr : r < no 0) (hs : s < no 0)
include hp hq hr hs
lemma FB_rec (hw : w < 3) : |FB (bb w) p r s q - FB (tr w) p q r s| ≤ 1/10^50 := by
  have pa {J p q} (hJ : J < nJ) (hp : p < no 0) (hq : q < no 0) := ((f_sym _ (an_lt hp) _ (an_lt hq)).2.2 J hJ).2.1
  --> pa : ∀ {J p q : ℕ}, J < nJ → p < no 0 → q < no 0 → mem J (al (an p)) (al (an q)) ≠ 1 ∨ (al (an p) + al (an q)) % 2 = J % 2
  have e : FB (tr w) p q r s = ∑ L ∈ range nJ, (∑ J ∈ range nJ, if mem J (al (an p)) (al (an r)) = 1 ∧ mem J (al (an s)) (al (an q)) = 1 then bb w J (Po J p r) (Po J s q) * rt (al (an p)) (al (an q)) (al (an r)) (al (an s)) (J/2) (L/2) else 0) * tT L (an p) (an q) (an r) (an s) :=
    sr fun L hL => tT_cg fun a b => by simp only [tr, Po_ok hL hp hq a, Po_ok hL hr hs b, al_an hp, al_an hq, al_an hr, al_an hs]; /-> L : ℕ;  hL : L < nJ;  a : mem L (al (an p)) (al (an q)) = 1;  b : mem L (al (an r)) (al (an s)) = 1  ⊢ (long) -/ rfl
  rw [e, FB]; simp only [sum_mul]; rw [sum_comm, ← sum_sub_distrib]
  --> ⊢ |∑ x ∈ range nJ, (bb w x (Po x p r) (Po x s q) * tT x (an p) (an r) (an s) (an q) - ∑ x_1 ∈ range nJ, (if mem x (al (an p)) (al (an r)) = 1 ∧ mem x (al (an s)) (al (an q)) = 1 then bb w x (Po x p r) (Po x s q) * rt (al (an p)) (al (an q)) (al (an r)) (al (an s)) (x / 2) (x_1 / 2) else 0) * tT x_1 (an p) (an q) (an r) (an s))| ≤ 1 / 10 ^ 50
  have t0 : 0 ≤ tiny := by unfold tiny; positivity
  refine (rab (10000000*tiny) nJ50 (by positivity) fun J hJ => ?_).trans (by norm_num [tiny])
  --> J : ℕ;  hJ : J < nJ
  --> ⊢ |bb w J (Po J p r) (Po J s q) * tT J (an p) (an r) (an s) (an q) - ∑ x ∈ range nJ, (if mem J (al (an p)) (al (an r)) = 1 ∧ mem J (al (an s)) (al (an q)) = 1 then bb w J (Po J p r) (Po J s q) * rt (al (an p)) (al (an q)) (al (an r)) (al (an s)) (J / 2) (x / 2) else 0) * tT x (an p) (an q) (an r) (an s)| ≤ 10000000 * tiny
  split_ifs with m; swap; rw [tT, if_neg m]; /-> m : ¬(mem J (al (an p)) (al (an r)) = 1 ∧ mem J (al (an s)) (al (an q)) = 1)  ⊢ |bb w J (Po J p r) (Po J s q) * 0 - ∑ x ∈ range nJ, 0 * tT x (an p) (an q) (an r) (an s)| ≤ 10000000 * tiny -/ simpa
  --> m : mem J (al (an p)) (al (an r)) = 1 ∧ mem J (al (an s)) (al (an q)) = 1
  --> ⊢ |… - ∑ x ∈ range nJ, … * tT x (an p) (an q) (an r) (an s)| ≤ 10000000 * tiny
  simp only [mul_assoc, ← mul_sum, ← mul_sub]
  --> ⊢ |bb w J (Po J p r) (Po J s q) * (tT J (an p) (an r) (an s) (an q) - ∑ i ∈ range nJ, rt (al (an p)) (al (an q)) (al (an r)) (al (an s)) (J / 2) (i / 2) * tT i (an p) (an q) (an r) (an s))| ≤ 10000000 * tiny
  refine mab (f_bb J hJ _ (Po_ok hJ hp hr m.1).1 _ (Po_ok hJ hs hq m.2).1 w hw) ?_
  --> ⊢ |tT J (an p) (an r) (an s) (an q) - …| ≤ tiny
  exact rec_all hJ (an_lt hp) (an_lt hq) (an_lt hr) (an_lt hs) m
lemma FB_V : |V4 0 p r s q - FB pp p r s q| ≤ 1/10^40 := by
  unfold V4; split_ifs with e; swap
  --> e : ¬xr (oc 0 p) (oc 0 r) = xr (oc 0 s) (oc 0 q)  ⊢ |0 - FB pp p r s q| ≤ 1 / 10 ^ 40
  · rw [FB, sr0 fun J hJ => ?_]; /-> ⊢ |0 - 0| ≤ 1 / 10 ^ 40 -/ norm_num
    --> J : ℕ;  hJ : J < nJ  ⊢ pp J (Po J p r) (Po J s q) * tT J (an p) (an r) (an s) (an q) = 0
    rw [tT_eq, sr0 fun M hM => ?_, mul_zero]
    --> M : ℕ;  hM : M < nM J  ⊢ cC J M (an p) (an r) * cC J M (an s) (an q) = 0
    have := f_cls p hp r hr J hJ M hM; have := f_cls s hs q hq J hJ M hM; /-> this✝ : kcl J M = xr (oc 0 p) (oc 0 r) ∨ cC J M (an p) (an r) = 0;  this : kcl J M = xr (oc 0 s) (oc 0 q) ∨ cC J M (an s) (an q) = 0 -/ grind
  --> e : xr (oc 0 p) (oc 0 r) = xr (oc 0 s) (oc 0 q)
  --> ⊢ |JB 0 (xr (oc 0 p) (oc 0 r)) (dens 0 p r) (dens 0 s q) - FB pp p r s q| ≤ 1 / 10 ^ 40
  let S := (range nJ).sigma fun J => range (nM J) ×ˢ range (nn J)
  let E (p r) (a : Σ _ : ℕ, ℕ × ℕ) := cC a.1 a.2.1 (an p) (an r) * dd a.1 (sh p) (sh r) a.2.2
  have cS : S.card ≤ 50*(50*12) := by
    rw [card_sigma]; refine (sum_le_card_nsmul _ _ _ fun J h => ?_).trans (Nat.mul_le_mul_right _ (by simpa using nJ50))
    --> J : ℕ;  h : J ∈ range nJ  ⊢ #(range (nM J) ×ˢ range (nn J)) ≤ 50 * 12
    simpa using Nat.mul_le_mul (nM50 (mr h)) (f_kcl J (mr h)).1
  have Ee (p r i) : es p r i = ∑ a ∈ S, E p r a * chi a.1 a.2.1 a.2.2 i := by
    simp only [S, E, sum_sigma, sum_product, mul_assoc, ← mul_sum, cC_sum, es]; refine sr fun J _ => ?_
    --> J : ℕ;  x✝ : J < nJ
    --> ⊢ (if mem J (al (an p)) (al (an r)) = 1 ∧ 0 < nn J then ∑ k ∈ range 2, if mk (an p) (an r) k < nM J then cc (an p) (an r) J k * ∑ n ∈ range (nn J), dd J (sh p) (sh r) n * chi J (mk (an p) (an r) k) n i else 0 else 0) = ∑ k ∈ range 2, cc (an p) (an r) J k * ∑ i_1 ∈ range (nn J), dd J (sh p) (sh r) i_1 * chi J (mk (an p) (an r) k) i_1 i
    split_ifs with h; sc; /-> h : mem J (al (an p)) (al (an r)) = 1 ∧ 0 < nn J;  x✝ : x✝¹ ∈ range 2  ⊢ (if mk (an p) (an r) x✝¹ < nM J then cc (an p) (an r) J x✝¹ * ∑ n ∈ range (nn J), dd J (sh p) (sh r) n * chi J (mk (an p) (an r) x✝¹) n i else 0) = cc (an p) (an r) J x✝¹ * ∑ i_1 ∈ range (nn J), dd J (sh p) (sh r) i_1 * chi J (mk (an p) (an r) x✝¹) i_1 i -/ split_ifs with h <;> simp [cc, h]
    --> h : ¬(mem J (al (an p)) (al (an r)) = 1 ∧ 0 < nn J)
    --> ⊢ 0 = ∑ k ∈ range 2, cc (an p) (an r) J k * ∑ i_1 ∈ range (nn J), dd J (sh p) (sh r) i_1 * chi J (mk (an p) (an r) k) i_1 i
    obtain h|h := not_and_or.1 h; simp [cc, h]; simp at h; /-> h : nn J = 0 -/ simp [h]
  have de' {x y} (h : derr x y ≤ 1) : |x| ≤ 1000 ∧ |x-y| ≤ 1/10^72 := by
    norm_num [derr, tiny] at h; constructor <;> linarith [abs_nonneg x, abs_nonneg (x-y)]
  refine (abs_sub_le _ (JB 0 (xr (oc 0 p) (oc 0 r)) (es p r) (es s q)) _).trans ((add_le_add (b := 1/10^40/2) (d := 1/10^40/2) ?_ ?_).trans (by norm_num))
  --> ⊢ |… - JB 0 (xr (oc 0 p) (oc 0 r)) (es p r) (es s q)| ≤ 1 / 10 ^ 40 / 2
  · simp only [JB, ← sum_sub_distrib]
    --> ⊢ |∑ x ∈ range (sz (xr (oc 0 p) (oc 0 r)) (2 * od 0)), ∑ x_1 ∈ range (sz (xr (oc 0 p) (oc 0 r)) (2 * od 0)), (dens 0 p r x * jj 0 (xr (oc 0 p) (oc 0 r)) x x_1 * dens 0 s q x_1 - es p r x * jj 0 (xr (oc 0 p) (oc 0 r)) x x_1 * es s q x_1)| ≤ 1 / 10 ^ 40 / 2
    refine (sab2 (10^22*(1/10^72)*(2*1000+1/10^72)) ((card_range _).trans_le (f_sz _ (xr8 ..)).1) (by positivity) fun i hi j hj => ?_).trans (by norm_num)
    --> i : ℕ;  hi : i ∈ range (sz (xr (oc 0 p) (oc 0 r)) (2 * od 0));  j : ℕ
    --> hj : j ∈ range (sz (xr (oc 0 p) (oc 0 r)) (2 * od 0))
    --> ⊢ |dens 0 p r i * jj 0 (xr (oc 0 p) (oc 0 r)) i j * dens 0 s q j - es p r i * jj 0 (xr (oc 0 p) (oc 0 r)) i j * es s q j| ≤ 10 ^ 22 * (1 / 10 ^ 72) * (2 * 1000 + 1 / 10 ^ 72)
    have a := de' (f_den p hp r hr i (mr hi)); have b := de' (f_den s hs q hq j (e ▸ mr hj))
    --> a : |dens 0 p r i| ≤ 1000 ∧ |dens 0 p r i - es p r i| ≤ 1 / 10 ^ 72
    --> b : |dens 0 s q j| ≤ 1000 ∧ |dens 0 s q j - es s q j| ≤ 1 / 10 ^ 72
    exact bab a.1 b.1 (f_jj _ (xr8 ..) i (mr hi) j (mr hj)) a.2 b.2
  --> ⊢ |JB 0 (xr (oc 0 p) (oc 0 r)) (es p r) (es s q) - FB pp p r s q| ≤ 1 / 10 ^ 40 / 2
  have F : FB pp p r s q = ∑ a ∈ S, ∑ b ∈ S, E p r a * (if a.1 = b.1 ∧ a.2.1 = b.2.1 then jr a.1 a.2.2 b.2.2 else 0) * E s q b := by
    simp only [S, E, sum_sigma, sum_product]; refine sr fun J hJ => ?_
    --> J : ℕ;  hJ : J < nJ
    --> ⊢ pp J (Po J p r) (Po J s q) * tT J (an p) (an r) (an s) (an q) = ∑ x ∈ range (nM J), ∑ x_1 ∈ range (nn J), ∑ x_2 ∈ range nJ, ∑ x_3 ∈ range (nM x_2), ∑ x_4 ∈ range (nn x_2), (cC J x (an p) (an r) * dd J (sh p) (sh r) x_1 * if J = x_2 ∧ x = x_3 then jr J x_1 x_4 else 0) * (cC x_2 x_3 (an s) (an q) * dd x_2 (sh s) (sh q) x_4)
    rw [tT_cg (b := ∑ m ∈ range (nn J), (∑ n ∈ range (nn J), dd J (sh p) (sh r) n * jr J n m) * dd J (sh s) (sh q) m) fun a b => by simp only [pp, dj, Po_ok hJ hp hr a, Po_ok hJ hs hq b, and_self, if_true], tT_eq, mul_sum]
    --> ⊢ ∑ i ∈ range (nM J), (∑ m ∈ range (nn J), (∑ n ∈ range (nn J), dd J (sh p) (sh r) n * jr J n m) * dd J (sh s) (sh q) m) * (cC J i (an p) (an r) * cC J i (an s) (an q)) = …
    refine sr fun M hM => ?_; simp only [sum_mul]; rw [sum_comm]; refine sr fun n _ => ?_
    --> M : ℕ;  hM : M < nM J;  n : ℕ;  x✝ : n < nn J
    --> ⊢ ∑ x ∈ range (nn J), dd J (sh p) (sh r) n * jr J n x * dd J (sh s) (sh q) x * (cC J M (an p) (an r) * cC J M (an s) (an q)) = ∑ x ∈ range nJ, ∑ x_1 ∈ range (nM x), ∑ x_2 ∈ range (nn x), (cC J M (an p) (an r) * dd J (sh p) (sh r) n * if J = x ∧ M = x_1 then jr J n x_2 else 0) * (cC x x_1 (an s) (an q) * dd x (sh s) (sh q) x_2)
    rw [sr1 hJ fun L _ h => by simp [h.symm], sr1 hM fun L _ h => by simp [h.symm]]; sc; simp only [and_self, if_true]; /-> x✝ : x✝¹ ∈ range (nn J)  ⊢ dd J (sh p) (sh r) n * jr J n x✝¹ * dd J (sh s) (sh q) x✝¹ * … = … * jr J n x✝¹ * (cC J M (an s) (an q) * dd J (sh s) (sh q) x✝¹) -/ ring
  simp only [JB, Ee]; rw [bilsw, F]; simp only [← sum_sub_distrib, ← sub_mul, ← mul_sub]
  --> ⊢ |∑ x ∈ S, ∑ x_1 ∈ S, E p r x * (∑ j ∈ range (sz (xr (oc 0 p) (oc 0 r)) (2 * od 0)), (∑ i ∈ range (sz (xr (oc 0 p) (oc 0 r)) (2 * od 0)), chi x.fst x.snd.1 x.snd.2 i * jj 0 (xr (oc 0 p) (oc 0 r)) i j) * chi x_1.fst x_1.snd.1 x_1.snd.2 j - if x.fst = x_1.fst ∧ x.snd.1 = x_1.snd.1 then jr x.fst x.snd.2 x_1.snd.2 else 0) * E s q x_1| ≤ 1 / 10 ^ 40 / 2
  refine (sab2 (2*1000*(tiny*100)*(2*1000)) cS (by norm_num [tiny]) ?_).trans (by norm_num [tiny])
  --> ⊢ ∀ i ∈ S, ∀ j ∈ S, |E p r i * (∑ j_1 ∈ …, (∑ i_1 ∈ …, chi i.fst i.snd.1 i.snd.2 i_1 * jj 0 (xr (oc 0 p) (oc 0 r)) i_1 j_1) * chi j.fst j.snd.1 j.snd.2 j_1 - if i.fst = j.fst ∧ i.snd.1 = j.snd.1 then jr i.fst i.snd.2 j.snd.2 else 0) * E s q j| ≤ 2 * 1000 * (tiny * 100) * (2 * 1000)
  rintro ⟨J,M,n⟩ a ⟨L,K,m⟩ b; simp only [S, mem_sigma, mem_product, mem_range] at a b
  --> J M n L K m : ℕ;  a : J < nJ ∧ M < nM J ∧ n < nn J;  b : L < nJ ∧ K < nM L ∧ m < nn L
  --> ⊢ |E p r ⟨J, (M, n)⟩ * (∑ j ∈ …, (∑ i ∈ …, chi ⟨J, (M, n)⟩.fst ⟨J, (M, n)⟩.snd.1 ⟨J, (M, n)⟩.snd.2 i * jj 0 (xr (oc 0 p) (oc 0 r)) i j) * chi ⟨L, (K, m)⟩.fst ⟨L, (K, m)⟩.snd.1 ⟨L, (K, m)⟩.snd.2 j - if ⟨J, (M, n)⟩.fst = ⟨L, (K, m)⟩.fst ∧ ⟨J, (M, n)⟩.snd.1 = ⟨L, (K, m)⟩.snd.1 then jr ⟨J, (M, n)⟩.fst ⟨J, (M, n)⟩.snd.2 ⟨L, (K, m)⟩.snd.2 else 0) * E s q ⟨L, (K, m)⟩| ≤ …
  obtain c|c := f_cls p hp r hr J a.1 M a.2.1; swap; /-> c : cC J M (an p) (an r) = 0 -/ norm_num [E, c, tiny]
  --> c : kcl J M = xr (oc 0 p) (oc 0 r)
  obtain d|d := f_cls s hs q hq L b.1 K b.2.1; swap; /-> d : cC L K (an s) (an q) = 0 -/ norm_num [E, d, tiny]
  --> d : kcl L K = xr (oc 0 s) (oc 0 q)
  refine mab (mab (mab (cC_b a.1 a.2.1 hp hr) (f_dd J a.1 _ (f_sh p hp).1 _ (f_sh r hr).1 n a.2.2)) ?_) (mab (cC_b b.1 b.2.1 hs hq) (f_dd L b.1 _ (f_sh s hs).1 _ (f_sh q hq).1 m b.2.2))
  --> ⊢ |… - …| ≤ tiny * 100
  simpa only [cjc, cj, if_pos a.2, c] using (f_jr J a.1 M a.2.1 n a.2.2 L b.1 K b.2.1 m b.2.2).resolve_left (by omega)
end
abbrev Pr := Fin (no 0) × Fin (no 0)
lemma cPr : (univ : Finset Pr).card ≤ 400*400 := by simpa using Nat.mul_le_mul f_size.2.1 f_size.2.1
def zf (c : Pr → ℝ) (J M i : ℕ) := ∑ a : Pr, if Po J a.1 a.2 = i then cC J M (an a.1) (an a.2) * c a else 0
lemma zf_s (hJ : J < nJ) (c M) (F : ℕ → ℝ) : ∑ i ∈ range (dm J), zf c J M i * F i = ∑ a : Pr, cC J M (an a.1) (an a.2) * c a * F (Po J a.1 a.2) := by
  simp only [zf, sum_mul]; rw [sum_comm]; refine sum_congr rfl fun a _ => ?_
  --> a : Pr;  x✝ : a ∈ univ
  --> ⊢ ∑ x ∈ range (dm J), (if Po J ↑a.1 ↑a.2 = x then cC J M (an ↑a.1) (an ↑a.2) * c a else 0) * F x = …
  by_cases m : mem J (al (an a.1)) (al (an a.2)) = 1; simp [(Po_ok hJ a.1.2 a.2.2 m).1]; /-> m : ¬mem J (al (an ↑a.1)) (al (an ↑a.2)) = 1 -/ simp [cC_z m]
lemma FB_q (B) (c : Pr → ℝ) : ∑ a : Pr, ∑ b : Pr, c a * FB B a.1 a.2 b.1 b.2 * c b = ∑ J ∈ range nJ, ∑ M ∈ range (nM J), ∑ i ∈ range (dm J), ∑ j ∈ range (dm J), zf c J M i * B J i j * zf c J M j := by
  simp only [FB, tT_eq]; sms; rw [sc3]; refine sr fun J hJ => ?_; rw [sc3]; refine sr fun M _ => ?_
  --> J : ℕ;  hJ : J < nJ;  M : ℕ;  x✝ : M < nM J
  --> ⊢ ∑ i, ∑ j, c i * (B J (Po J ↑i.1 ↑i.2) (Po J ↑j.1 ↑j.2) * (cC J M (an ↑i.1) (an ↑i.2) * cC J M (an ↑j.1) (an ↑j.2))) * c j = …
  conv_rhs => simp only [mul_assoc, mul_comm (B _ _ _), ← mul_sum, zf_s hJ]
  --> ⊢ … = ∑ x, cC J M (an ↑x.1) (an ↑x.2) * (c x * ∑ x_1, cC J M (an ↑x_1.1) (an ↑x_1.2) * (c x_1 * B J (Po J ↑x.1 ↑x.2) (Po J ↑x_1.1 ↑x_1.2)))
  sms; /-> ⊢ … = ∑ x, ∑ i, cC J M (an ↑x.1) (an ↑x.2) * (c x * (cC J M (an ↑i.1) (an ↑i.2) * (c i * B J (Po J ↑x.1 ↑x.2) (Po J ↑i.1 ↑i.2)))) -/ scr
lemma FB_ps {B} (h : ∀ J < nJ, psd (dm J) (B J)) : PS fun a b : Pr => FB B a.1 a.2 b.1 b.2 := fun c => by
  --> ⊢ 0 ≤ ∑ i, ∑ j, c i * (fun a b => FB B ↑a.1 ↑a.2 ↑b.1 ↑b.2) i j * c j
  rw [FB_q]; /-> ⊢ 0 ≤ ∑ J ∈ range nJ, ∑ M ∈ range (nM J), ∑ i ∈ range (dm J), ∑ j ∈ range (dm J), zf c J M i * B J i j * zf c J M j -/ exact sum_nonneg fun J k => sum_nonneg fun _ _ => h J (mr k) _
lemma fib {a} (h : a < ns) (F : ℕ → ℝ) (z : ∀ p < no 0, F p ≠ 0 → sh p = a) : ∑ p : Fin (no 0), F p = ∑ m ∈ range (2*sl a+1), F (off a+m) := by
  rw [← sum_range]; refine LK _ _ _ (· - off a) _ (fun m k => by simp [((f_of a h).2 m k).1]) fun p k n => ?_
  --> p : ℕ;  k : p ∈ range (no 0);  n : F p ≠ 0  ⊢ p - off a < 2 * sl a + 1 ∧ off a + (p - off a) = p
  have := f_sh p (mr k); rw [z p (mr k) n] at this; /-> this : a < ns ∧ an p < na ∧ al (an p) = sl a ∧ off a ≤ p ∧ p < off a + (2 * sl a + 1) -/ omega
lemma zf_o (hJ : J < nJ) (hM : M < nM J) (hi : i < dm J) {L K} (hL : L < nJ) (hK : K < nM L) (y : ℕ → ℝ) {t} (t0 : 0 ≤ t) (b : ∀ j < dm L, |y j| ≤ t) :
    |zf (fun a => cC L K (an a.1) (an a.2) * y (Po L a.1 a.2)) J M i - if J = L ∧ M = K then nr J (sl (ea J i)) * y i else 0| ≤ tiny * t := by
  obtain ⟨ha,hb,e,m⟩ := (f_el J hJ).2 i hi
  --> ha : ea J i < ns;  hb : eb J i < ns;  e : pos J (ea J i) (eb J i) = i
  --> m : mem J (sl (ea J i)) (sl (eb J i)) = 1
  let F (p q) := if Po J p q = i then cC J M (an p) (an q) * (cC L K (an p) (an q) * y (Po L p q)) else 0
  have z (p) (hp : p < no 0) (q) (hq : q < no 0) (n : F p q ≠ 0) : sh p = ea J i ∧ sh q = eb J i := by
    simp [F] at n; have := Po_ok hJ hp hq (not_imp_comm.1 (cC_z · M) n.2.1); /-> n : Po J p q = i ∧ ¬cC J M (an p) (an q) = 0 ∧ ¬cC L K (an p) (an q) = 0 ∧ ¬y (Po L p q) = 0;  this : Po J p q < dm J ∧ ea J (Po J p q) = sh p ∧ eb J (Po J p q) = sh q -/ grind
  generalize ea J i = a at *; generalize eb J i = c at *
  --> a : ℕ;  ha : a < ns;  c : ℕ;  hb : c < ns;  e : pos J a c = i;  m : mem J (sl a) (sl c) = 1
  --> z : ∀ p < no 0, ∀ q < no 0, F p q ≠ 0 → sh p = a ∧ sh q = c
  --> ⊢ |… - if J = L ∧ M = K then nr J (sl a) * y i else 0| ≤ tiny * t
  have k : zf (fun a => cC L K (an a.1) (an a.2) * y (Po L a.1 a.2)) J M i = (∑ m ∈ range (2*sl a+1), ∑ n ∈ range (2*sl c+1), cC J M (sl a*sl a+m) (sl c*sl c+n) * cC L K (sl a*sl a+m) (sl c*sl c+n)) * y (pos L a c) := by
    rw [zf, Fintype.sum_prod_type, sum_mul]
    --> ⊢ (∑ x, ∑ y_1, if Po J ↑(x, y_1).1 ↑(x, y_1).2 = i then cC J M (an ↑(x, y_1).1) (an ↑(x, y_1).2) * (cC L K (an ↑(x, y_1).1) (an ↑(x, y_1).2) * y (Po L ↑(x, y_1).1 ↑(x, y_1).2)) else 0) = ∑ i ∈ range (2 * sl a + 1), (∑ n ∈ range (2 * sl c + 1), cC J M (sl a * sl a + i) (sl c * sl c + n) * cC L K (sl a * sl a + i) (sl c * sl c + n)) * y (pos L a c)
    refine (fib ha (fun p => ∑ q : Fin (no 0), F p q) fun p hp n => let ⟨q,_,n⟩ := exists_ne_zero_of_sum_ne_zero n; (z p hp q q.2 n).1).trans (sr fun m hm => ?_)
    --> m : ℕ;  hm : m < 2 * sl a + 1
    --> ⊢ ∑ q, F (off a + m) ↑q = (∑ n ∈ range (2 * sl c + 1), cC J M (sl a * sl a + m) (sl c * sl c + n) * cC L K (sl a * sl a + m) (sl c * sl c + n)) * y (pos L a c)
    have A := (f_of a ha).2 m hm
    --> A : off a + m < no 0 ∧ sh (off a + m) = a ∧ an (off a + m) = sl a * sl a + m
    rw [fib hb _ fun q hq n => (z _ A.1 q hq n).2, sum_mul]; refine sr fun n hn => ?_
    --> n : ℕ;  hn : n < 2 * sl c + 1  ⊢ F (off a + m) (off c + n) = … * y (pos L a c)
    simp only [F, Po, A, (f_of c hb).2 n hn, e, if_true, mul_assoc]
  rw [k]
  --> ⊢ |(∑ m ∈ range (2 * sl a + 1), ∑ n ∈ range (2 * sl c + 1), cC J M (sl a * sl a + m) (sl c * sl c + n) * cC L K (sl a * sl a + m) (sl c * sl c + n)) * y (pos L a c) - …| ≤ tiny * t
  by_cases n : mem L (sl a) (sl c) = 1
  --> n : mem L (sl a) (sl c) = 1
  · have := sle (sle ((f_orth J hJ M hM _ (f_of a ha).1 _ (f_of c hb).1).resolve_left (not_not.2 m)) (fun _ => by positivity) hL) (fun _ => by positivity) hK
    --> this : (if mem L (sl a) (sl c) = 1 then |∑ m ∈ range (2 * sl a + 1), ∑ n ∈ range (2 * sl c + 1), (fun m n => cC J M (sl a * sl a + m) (sl c * sl c + n)) m n * cC L K (sl a * sl a + m) (sl c * sl c + n) - if J = L ∧ M = K then nr J (sl a) else 0| else 0) ≤ tiny
    rw [if_pos n] at this
    --> this : |∑ m ∈ range (2 * sl a + 1), ∑ n ∈ range (2 * sl c + 1), (fun m n => cC J M (sl a * sl a + m) (sl c * sl c + n)) m n * cC L K (sl a * sl a + m) (sl c * sl c + n) - if J = L ∧ M = K then nr J (sl a) else 0| ≤ tiny
    refine le_trans (le_of_eq ?_) (mab this (b _ ((f_pos L hL a ha c hb).resolve_left (not_not.2 n)).1))
    --> ⊢ … = |(∑ m ∈ range (2 * sl a + 1), ∑ n ∈ range (2 * sl c + 1), (fun m n => cC J M (sl a * sl a + m) (sl c * sl c + n)) m n * cC L K (sl a * sl a + m) (sl c * sl c + n) - if J = L ∧ M = K then nr J (sl a) else 0) * y (pos L a c)|
    congr 1; split_ifs with h; rw [← h.1, e]; ring; /-> h : ¬(J = L ∧ M = K)  ⊢ … - 0 = (… - 0) * y (pos L a c) -/ ring
  --> n : ¬mem L (sl a) (sl c) = 1
  rw [if_neg (by grind), sr0 fun u hu => sr0 fun v hv => ?_]; /-> ⊢ |0 * y (pos L a c) - 0| ≤ tiny * t -/ simp [tiny, t0]
  --> u : ℕ;  hu : u < 2 * sl a + 1;  v : ℕ;  hv : v < 2 * sl c + 1
  --> ⊢ cC J M (sl a * sl a + u) (sl c * sl c + v) * cC L K (sl a * sl a + u) (sl c * sl c + v) = 0
  have A := (f_of a ha).2 u hu; have B := (f_of c hb).2 v hv
  --> A : off a + u < no 0 ∧ sh (off a + u) = a ∧ an (off a + u) = sl a * sl a + u
  --> B : off c + v < no 0 ∧ sh (off c + v) = c ∧ an (off c + v) = sl c * sl c + v
  refine mul_eq_zero_of_right _ (cC_z ?_ _); /-> ⊢ ¬mem L (al (sl a * sl a + u)) (al (sl c * sl c + v)) = 1 -/ rwa [← A.2.2, ← B.2.2, al_an A.1, al_an B.1, A.2.1, B.2.1]
def BS (f : ℕ → ℕ → ℝ) := ∑ J ∈ range nJ, ∑ M ∈ range (nM J), f J M
lemma BS_b {f} (b : ℝ) (h0 : 0 ≤ b) (h : ∀ J < nJ, ∀ M < nM J, |f J M| ≤ b) : |BS f| ≤ 2500*b :=
  (rab _ nJ50 (by positivity) fun J hJ => rab b (nM50 hJ) h0 (h J hJ)).trans (by push_cast; /-> ⊢ 50 * (50 * b) ≤ 2500 * b -/ linarith)
def gy (y : ℕ → ℕ → ℕ → ℝ) (a : Pr) := BS fun J M => cC J M (an a.1) (an a.2) * y J M (Po J a.1 a.2)
lemma gVg (y) : ∑ a : Pr, ∑ b : Pr, gy y a * V4 0 a.1 b.1 b.2 a.2 * gy y b ≤ BS fun J M => ∑ i ∈ range (dm J), ∑ j ∈ range (dm J), y J M i * pn J i j * y J M j := by
  obtain ⟨t,t0,tt⟩ : ∃ t, 0 ≤ t ∧ t^2 = BS fun J M => ∑ i ∈ range (dm J), y J M i^2 := ⟨_,Real.sqrt_nonneg _,Real.sq_sqrt (by unfold BS; /-> ⊢ 0 ≤ ∑ J ∈ range nJ, ∑ M ∈ range (nM J), (fun J M => ∑ i ∈ range (dm J), y J M i ^ 2) J M -/ positivity)⟩
  have yb {J} (hJ : J < nJ) {M} (hM : M < nM J) (i) (hi : i < dm J) : |y J M i| ≤ t :=
    abs_le_of_sq_le_sq (by have a := sle tt.ge (fun _ => by positivity) hJ; have b := sle a (fun _ => by positivity) hM; exact (sle b (fun _ => sq_nonneg _) hi :)) t0
  have gb (a) : |gy y a| ≤ 2500*(2*t) := BS_b _ (by positivity) fun J hJ M hM => by
    --> a : Pr;  J : ℕ;  hJ : J < nJ;  M : ℕ;  hM : M < nM J
    --> ⊢ |cC J M (an ↑a.1) (an ↑a.2) * y J M (Po J ↑a.1 ↑a.2)| ≤ 2 * t
    by_cases m : mem J (al (an a.1)) (al (an a.2)) = 1
    --> m : mem J (al (an ↑a.1)) (al (an ↑a.2)) = 1
    exacts [mab (cC_b hJ hM a.1.2 a.2.2) (yb hJ hM _ (Po_ok hJ a.1.2 a.2.2 m).1), by simpa [cC_z m]]
  have p : 0 ≤ tiny := by unfold tiny; positivity
  have zb {J} (hJ : J < nJ) {M} (hM : M < nM J) {i} (hi : i < dm J) : |nr J (sl (ea J i)) * y J M i - zf (gy y) J M i| ≤ 2500*(tiny*t) := by
    refine le_trans (le_of_eq ?_) (BS_b _ (by positivity) fun L hL K hK => zf_o hJ hM hi hL hK (y L K) t0 (yb hL hK))
    --> ⊢ … = |BS fun L K => zf (fun a => cC L K (an ↑a.1) (an ↑a.2) * y L K (Po L ↑a.1 ↑a.2)) J M i - if J = L ∧ M = K then nr J (sl (ea J i)) * y L K i else 0|
    rw [abs_sub_comm]; simp only [BS, sum_sub_distrib]; congr 2
    --> ⊢ zf (gy y) J M i = ∑ x ∈ range nJ, ∑ x_1 ∈ range (nM x), zf (fun a => cC x x_1 (an ↑a.1) (an ↑a.2) * y x x_1 (Po x ↑a.1 ↑a.2)) J M i
    · unfold zf; rw [sc3']; refine sum_congr rfl fun a _ => ?_; /-> a : Pr;  x✝ : a ∈ univ  ⊢ (if Po J ↑a.1 ↑a.2 = i then cC J M (an ↑a.1) (an ↑a.2) * gy y a else 0) = ∑ i_1 ∈ range nJ, ∑ j ∈ range (nM i_1), if Po J ↑a.1 ↑a.2 = i then cC J M (an ↑a.1) (an ↑a.2) * (fun a => cC i_1 j (an ↑a.1) (an ↑a.2) * y i_1 j (Po i_1 ↑a.1 ↑a.2)) a else 0 -/ split_ifs <;> simp [gy, BS, mul_sum]
    --> ⊢ nr J (sl (ea J i)) * y J M i = ∑ x ∈ range nJ, ∑ x_1 ∈ range (nM x), if J = x ∧ M = x_1 then nr J (sl (ea J i)) * y x x_1 i else 0
    · rw [sr1 hJ fun L _ h => by simp [h.symm]]; /-> ⊢ nr J (sl (ea J i)) * y J M i = ∑ x ∈ range (nM J), if J = J ∧ M = x then nr J (sl (ea J i)) * y J x i else 0 -/ simp [hM]
  have A := (le_abs_self _).trans (sab2 (f := fun a b : Pr => gy y a * (V4 0 a.1 b.1 b.2 a.2 - FB (tr 0) a.1 a.2 b.1 b.2) * gy y b) (2500*(2*t)*(1/10^40+1/10^50)*(2500*(2*t))) cPr (by positivity) fun a _ b _ =>
    mab (mab (gb a) ((abs_sub_le ..).trans (add_le_add (FB_V a.1.2 a.2.2 b.1.2 b.2.2) (FB_rec (w := 0) a.1.2 a.2.2 b.1.2 b.2.2 (by omega))))) (gb b))
  --> A : ∑ i, ∑ j, gy y i * (V4 0 ↑i.1 ↑j.1 ↑j.2 ↑i.2 - FB (tr 0) ↑i.1 ↑i.2 ↑j.1 ↑j.2) * gy y j ≤ ↑(400 * 400) * (↑(400 * 400) * (2500 * (2 * t) * (1 / 10 ^ 40 + 1 / 10 ^ 50) * (2500 * (2 * t))))
  have B := (abs_le.1 (BS_b (f := fun J M => ∑ i ∈ range (dm J), ∑ j ∈ range (dm J), (nr J (sl (ea J i)) * y J M i * tr 0 J i j * (nr J (sl (ea J j)) * y J M j) - zf (gy y) J M i * tr 0 J i j * zf (gy y) J M j)) (t^2/10^20) (by positivity) fun J hJ M hM => by
    --> J : ℕ;  hJ : J < nJ;  M : ℕ;  hM : M < nM J
    --> ⊢ |∑ i ∈ range (dm J), ∑ j ∈ range (dm J), (nr J (sl (ea J i)) * y J M i * tr 0 J i j * (nr J (sl (ea J j)) * y J M j) - zf (gy y) J M i * tr 0 J i j * zf (gy y) J M j)| ≤ t ^ 2 / 10 ^ 20
    have n {i} (hi : i < dm J) := mab (f_nr J hJ _ (f_of _ ((f_el J hJ).2 i hi).1).1) (yb hJ hM i hi)
    --> n : ∀ {i : ℕ}, i < dm J → |nr J (sl (ea J i)) * y J M i| ≤ 100 * t
    refine (sab2 _ ((card_range _).trans_le (f_el J hJ).1) ?_ fun i hi j hj => bab (n (mr hi)) (n (mr hj)) (f_tr J hJ i (mr hi) j (mr hj)) (zb hJ hM (mr hi)) (zb hJ hM (mr hj))).trans ?_
    --> ⊢ 0 ≤ 10000000 * (2500 * (tiny * t)) * (2 * (100 * t) + 2500 * (tiny * t))
    positivity; unfold tiny; push_cast; linarith [sq_nonneg t])).1
  --> B : -(2500 * (t ^ 2 / 10 ^ 20)) ≤ BS fun J M => ∑ i ∈ range (dm J), ∑ j ∈ range (dm J), (nr J (sl (ea J i)) * y J M i * tr 0 J i j * (nr J (sl (ea J j)) * y J M j) - zf (gy y) J M i * tr 0 J i j * zf (gy y) J M j)
  have C : (BS fun J M => ∑ i ∈ range (dm J), ∑ j ∈ range (dm J), y J M i * pn J i j * y J M j) = (BS fun J M => ∑ i ∈ range (dm J), ∑ j ∈ range (dm J), nr J (sl (ea J i)) * y J M i * tr 0 J i j * (nr J (sl (ea J j)) * y J M j)) + 0.00000001*t^2 := by
    simp only [tt, BS, mul_sum, ← sum_add_distrib]; refine sr fun J _ => sr fun M _ => sr fun i hi => ?_
    --> J : ℕ;  x✝¹ : J < nJ;  M : ℕ;  x✝ : M < nM J;  i : ℕ;  hi : i < dm J  ⊢ … = … + 1e-8 * y J M i ^ 2
    rw [sr fun j hj => by rw [pn, if_pos ⟨hi,hj⟩, mul_add, add_mul], sum_add_distrib]; congr 1; scr; simp [hi]; /-> ⊢ y J M i * 100000000⁻¹ * y J M i = y J M i ^ 2 * 100000000⁻¹ -/ ring
  simp only [mul_sub, sub_mul, sum_sub_distrib, FB_q] at A; simp only [BS, sum_sub_distrib] at B
  --> A : ∑ x, ∑ x_1, gy y x * V4 0 ↑x.1 ↑x_1.1 ↑x_1.2 ↑x.2 * gy y x_1 - ∑ J ∈ range nJ, ∑ M ∈ range (nM J), ∑ i ∈ range (dm J), ∑ j ∈ range (dm J), zf (gy y) J M i * tr 0 J i j * zf (gy y) J M j ≤ …
  --> B : -(2500 * (t ^ 2 / 10 ^ 20)) ≤ ∑ x ∈ range nJ, ∑ x_1 ∈ range (nM x), ∑ x_2 ∈ range (dm x), ∑ x_3 ∈ range (dm x), nr x (sl (ea x x_2)) * y x x_1 x_2 * tr 0 x x_2 x_3 * (nr x (sl (ea x x_3)) * y x x_1 x_3) - ∑ x ∈ range nJ, ∑ x_1 ∈ range (nM x), ∑ x_2 ∈ range (dm x), ∑ x_3 ∈ range (dm x), zf (gy y) x x_1 x_2 * tr 0 x x_2 x_3 * zf (gy y) x x_1 x_3
  rw [C, BS]; push_cast at A; /-> A : … ≤ 160000 * (160000 * …)  ⊢ … ≤ ∑ J ∈ range nJ, ∑ M ∈ range (nM J), ∑ i ∈ range (dm J), ∑ j ∈ range (dm J), nr J (sl (ea J i)) * y J M i * tr 0 J i j * (nr J (sl (ea J j)) * y J M j) + 1e-8 * t ^ 2 -/ linarith [sq_nonneg t]
def FD (B : ℕ → ℕ → ℕ → ℝ) (G : Fin (no 0) → Fin (no 0) → Fin (no 0) → Fin (no 0) → ℝ) := ∑ a : Pr, ∑ b : Pr, FB B a.1 a.2 b.1 b.2 * G a.1 a.2 b.1 b.2
lemma FD_ph (B) (G : Fin (no 0) → Fin (no 0) → Fin (no 0) → Fin (no 0) → ℝ) : FD B (fun p r s q => G p q r s) = ∑ a : Pr, ∑ b : Pr, FB B a.1 b.1 b.2 a.2 * G a.1 a.2 b.1 b.2 := by
  simp only [FD, Fintype.sum_prod_type]; /-> ⊢ ∑ x, ∑ x_1, ∑ x_2, ∑ x_3, FB B ↑x ↑x_1 ↑x_2 ↑x_3 * G x x_3 x_1 x_2 = ∑ x, ∑ x_1, ∑ x_2, ∑ x_3, FB B ↑x ↑x_2 ↑x_3 ↑x_1 * G x x_1 x_2 x_3 -/ exact sum_congr rfl fun _ _ => sc3 ..
lemma FD_rec (hw : w < 3) {G : Fin (no 0) → Fin (no 0) → Fin (no 0) → Fin (no 0) → ℝ} (b : ∀ p q r s, |G p q r s| ≤ 1000) : |FD (bb w) (fun p r s q => G p q r s) - FD (tr w) G| ≤ 1/10^20 := by
  rw [FD_ph, FD]; simp only [← sum_sub_distrib, ← sub_mul]
  --> ⊢ |∑ x, ∑ x_1, (FB (bb w) ↑x.1 ↑x_1.1 ↑x_1.2 ↑x.2 - FB (tr w) ↑x.1 ↑x.2 ↑x_1.1 ↑x_1.2) * G x.1 x.2 x_1.1 x_1.2| ≤ 1 / 10 ^ 20
  exact (sab2 (1/10^50*1000) cPr (by positivity) fun a _ c _ => mab (FB_rec a.1.2 a.2.2 c.1.2 c.2.2 hw) (b ..)).trans (by norm_num)
lemma FD_x (B : ℕ → ℕ → ℕ → ℝ) (G) : FD (fun J i j => sg J * B J i (xi J j)) G = FD B fun p q r s => G p q s r :=
  sum_congr rfl fun a _ => Fintype.sum_equiv (.prodComm _ _) _ _ fun b => by rw [FB_x _ _ _ b.1.2 b.2.2]; /-> ⊢ FB B ↑a.1 ↑a.2 ↑b.2 ↑b.1 * G a.1 a.2 b.1 b.2 = FB B ↑a.1 ↑a.2 ↑((Equiv.prodComm (Fin (no 0)) (Fin (no 0))) b).1 ↑((Equiv.prodComm (Fin (no 0)) (Fin (no 0))) b).2 * (fun p q r s => G p q s r) a.1 a.2 ((Equiv.prodComm (Fin (no 0)) (Fin (no 0))) b).1 ((Equiv.prodComm (Fin (no 0)) (Fin (no 0))) b).2 -/ rfl
lemma FD_t (B : ℕ → ℕ → ℕ → ℝ) (G) : FD (fun J i j => B J j i) G = FD B fun p q r s => G r s p q := by
  rw [FD, sum_comm]; unfold FD; sc; /-> x✝³ : Pr;  x✝² : x✝³ ∈ univ;  x✝¹ : Pr;  x✝ : x✝¹ ∈ univ  ⊢ FB (fun J i j => B J j i) ↑x✝¹.1 ↑x✝¹.2 ↑x✝³.1 ↑x✝³.2 * G x✝¹.1 x✝¹.2 x✝³.1 x✝³.2 = FB B ↑x✝³.1 ↑x✝³.2 ↑x✝¹.1 ↑x✝¹.2 * (fun p q r s => G r s p q) x✝³.1 x✝³.2 x✝¹.1 x✝¹.2 -/ rw [FB_t]
lemma FB_a (B C : ℕ → ℕ → ℕ → ℝ) (p q r s) : FB (fun J i j => B J i j + C J i j) p q r s = FB B p q r s + FB C p q r s := by simp only [FB, add_mul, sum_add_distrib]
lemma FB_s (B C : ℕ → ℕ → ℕ → ℝ) (p q r s) : FB (fun J i j => B J i j - C J i j) p q r s = FB B p q r s - FB C p q r s := by simp only [FB, sub_mul, sum_sub_distrib]
lemma FB_m (B : ℕ → ℕ → ℕ → ℝ) (c : ℝ) (p q r s) : FB (fun J i j => c * B J i j) p q r s = c * FB B p q r s := by simp only [FB, mul_sum, mul_assoc]
lemma FB_0 (f g : ℕ → ℝ) (p q r s) : FB (fun J i j => if J = 0 then f i * g j else 0) p q r s = f (Po 0 p q) * cC 0 0 (an p) (an q) * (g (Po 0 r s) * cC 0 0 (an r) (an s)) := by
  simp [FB, f_size.2.2.2.1, tT_eq, nM]; /-> ⊢ f (Po 0 p q) * g (Po 0 r s) * (cC 0 0 (an p) (an q) * cC 0 0 (an r) (an s)) = … -/ ring
lemma gg_ps (w J) : psd (dm J) (gg w J) := fun z => by
  refine (sum_nonneg (s := range (rk w J)) fun k _ => mul_self_nonneg (∑ i ∈ range (dm J), z i * gf w J i k)).trans_eq ?_
  --> ⊢ ∑ i ∈ range (rk w J), (∑ i_1 ∈ range (dm J), z i_1 * gf w J i_1 i) * ∑ i_1 ∈ range (dm J), z i_1 * gf w J i_1 i = …
  simp only [sum_mul_sum]; rw [← sc3]; refine sr fun i hi => sr fun j hj => ?_
  --> i : ℕ;  hi : i < dm J;  j : ℕ;  hj : j < dm J
  --> ⊢ ∑ k ∈ range (rk w J), z i * gf w J i k * (z j * gf w J j k) = z i * gg w J i j * z j
  rw [gg, gh_, if_pos (by omega)]; sms; sc; /-> x✝ : x✝¹ ∈ range (rk w J)  ⊢ z i * gf w J i x✝¹ * (z j * gf w J j x✝¹) = z i * (gf w J (max i j) x✝¹ * gf w J (min i j) x✝¹) * z j -/ obtain h|h := le_total i j <;> simp only [max_eq_left, max_eq_right, min_eq_left, min_eq_right, h] <;> ring
lemma cert {γ : Fin (no 0) → Fin (no 0) → ℝ} {Γ} (R : RDM γ Γ) : -cst ≤ ∑ p : Fin (no 0), ∑ q : Fin (no 0), ht p q * γ p q + FD xe Γ/2 := by
  have id (p r : Fin (no 0)) : mat 0 p r = kd p r := by simp [f_id p p.2 r r.2, kd, Fin.ext_iff]
  have zs (p r) : ∑ q, Γ p q r q = ∑ q, Γ r q p q := by sc; /-> x✝ : x✝¹ ∈ univ  ⊢ Γ p x✝¹ r x✝¹ = Γ r x✝¹ p x✝¹ -/ rw [R.s2]
  have Γb (p q r s) : |Γ p q r s| ≤ 1000 := by
    refine (R.D.bd (fun _ _ => R.s2 ..) (p,q) (r,s)).trans ?_
    --> ⊢ ∑ k, Γ k.1 k.2 k.1 k.2 ≤ 1000
    have z (p) : 0 ≤ 16*γ p p - ∑ q, Γ p q p q := by simpa using R.Z.two p p 0
    have y := R.Y.two p p 0; simp [kd] at y
    --> y : 16 * γ p p ≤ 2 * (17 - ∑ q, γ q q) + ∑ q, Γ p q p q
    have := sum_nonneg (s := univ) fun p _ => z p
    --> this : 0 ≤ ∑ i, (16 * γ i i - ∑ q, Γ i q i q)
    rw [sum_sub_distrib, ← mul_sum] at this; rw [Fintype.sum_prod_type]; /-> this : 0 ≤ 16 * ∑ i, γ i i - ∑ x, ∑ q, Γ x q x q  ⊢ ∑ x, ∑ y, Γ (x, y).1 (x, y).2 (x, y).1 (x, y).2 ≤ 1000 -/ linarith [z p]
  have D : 0 ≤ FD xe Γ/2 - FD (tr 2) Γ + 2 * FD (tr 1) fun p q r s => Γ p q s r := by
    have a := (FB_ps f_D).dot R.D fun _ _ => R.s2 ..
    --> a : 0 ≤ ∑ i, ∑ j, FB (fun J i j => dr J i j + sg J * (sg J * dr J (xi J i) (xi J j))) ↑i.1 ↑i.2 ↑j.1 ↑j.2 * Γ i.1 i.2 j.1 j.2
    simp only [FB_a dr, add_mul, sum_add_distrib] at a
    --> a : 0 ≤ ∑ x, ∑ x_1, FB dr ↑x.1 ↑x.2 ↑x_1.1 ↑x_1.2 * Γ x.1 x.2 x_1.1 x_1.2 + ∑ x, ∑ x_1, FB (fun J i j => …) ↑x.1 ↑x.2 ↑x_1.1 ↑x_1.2 * Γ x.1 x.2 x_1.1 x_1.2
    have b : FD (fun J i j => sg J * (sg J * dr J (xi J i) (xi J j))) Γ = FD dr Γ := by
      rw [FD_x fun J i j => sg J * dr J (xi J i) j, FD_t fun J j i => sg J * dr J (xi J i) j, FD_x fun J j i => dr J i j, FD_t dr]; congr 1; funext p q r s; /-> p q r s : Fin (no 0)  ⊢ Γ q p s r = Γ p q r s -/ exact R.s3 ..
    have c : FD dr Γ = FD xe Γ/2 - FD (tr 2) Γ + 2 * FD (fun J i j => sg J * tr 1 J i (xi J j)) Γ := by
      simp only [FD, FB, sum_div, mul_sum, sum_mul, ← sum_sub_distrib, ← sum_add_distrib]; refine sum_congr rfl fun a _ => sum_congr rfl fun b _ => sr fun J hJ => ?_
      --> a : Pr;  x✝¹ : a ∈ univ;  b : Pr;  x✝ : b ∈ univ;  J : ℕ;  hJ : J < nJ  ⊢ (long)
      rw [tT_cg fun m n => (dr.eq_1 J _ _).trans (if_pos ⟨(Po_ok hJ a.1.2 a.2.2 m).1,(Po_ok hJ b.1.2 b.2.2 n).1⟩)]; ring
    rw [FD_x] at c; rw [← c]; unfold FD at b ⊢; /-> b : ∑ a, ∑ b, FB … ↑a.1 ↑a.2 ↑b.1 ↑b.2 * Γ a.1 a.2 b.1 b.2 = ∑ a, ∑ b, FB dr ↑a.1 ↑a.2 ↑b.1 ↑b.2 * Γ a.1 a.2 b.1 b.2;  c : FD dr Γ = FD xe Γ / 2 - FD (tr 2) Γ + 2 * FD (tr 1) fun p q r s => Γ p q s r  ⊢ 0 ≤ ∑ a, ∑ b, FB dr ↑a.1 ↑a.2 ↑b.1 ↑b.2 * Γ a.1 a.2 b.1 b.2 -/ linarith
  have r1 := abs_le.1 (FD_rec (w := 1) (by omega) fun p q r s => Γb p q s r)
  --> r1 : (-(1 / 10 ^ 20) ≤ (FD (bb 1) fun p r s q => Γ p q s r) - FD (tr 1) fun p q r s => Γ p q s r) ∧ ((FD (bb 1) fun p r s q => Γ p q s r) - FD (tr 1) fun p q r s => Γ p q s r) ≤ 1 / 10 ^ 20
  have r2 := abs_le.1 (FD_rec (w := 2) (by omega) Γb)
  --> r2 : -(1 / 10 ^ 20) ≤ (FD (bb 2) fun p r s q => Γ p q r s) - FD (tr 2) Γ ∧ (FD (bb 2) fun p r s q => Γ p q r s) - FD (tr 2) Γ ≤ 1 / 10 ^ 20
  have b1 : bb 1 = gg 1 := rfl
  have g0 := (FB_ps fun J _ => gg_ps 0 J).dot (R.G0.add (B := fun a b => γ a.1 a.2 * γ b.1 b.2) ((PS.gram fun a : Pr => γ a.1 a.2).cg fun _ _ => by simp [mul_comm])) fun a b => by rw [R.s3, R.s2, kd_comm, R.s1]; /-> a b : Pr  ⊢ Γ b.1 a.2 b.2 a.1 + kd b.2 a.2 * γ b.1 a.1 - γ a.1 a.2 * γ b.1 b.2 + γ a.1 a.2 * γ b.1 b.2 = Γ b.1 a.2 b.2 a.1 + kd b.2 a.2 * γ b.1 a.1 - γ b.1 b.2 * γ a.1 a.2 + γ b.1 b.2 * γ a.1 a.2 -/ ring
  --> g0 : 0 ≤ ∑ i, ∑ j, FB (gg 0) ↑i.1 ↑i.2 ↑j.1 ↑j.2 * (Γ i.1 j.2 i.2 j.1 + kd i.2 j.2 * γ i.1 j.1 - γ i.1 i.2 * γ j.1 j.2 + γ i.1 i.2 * γ j.1 j.2)
  have g1 := (FB_ps fun J _ => gg_ps 1 J).dot R.G1 fun a b => by rw [R.s3, R.s2, kd_comm, R.s1, R.s2 a.1]
  --> g1 : 0 ≤ ∑ i, ∑ j, FB (gg 1) ↑i.1 ↑i.2 ↑j.1 ↑j.2 * (3 * (kd i.2 j.2 * γ i.1 j.1) - Γ i.1 j.2 i.2 j.1 - 2 * Γ i.1 j.2 j.1 i.2)
  have gA := R.G0 fun a => mat 1 a.1 a.2
  --> gA : 0 ≤ ∑ i, ∑ j, mat 1 ↑i.1 ↑i.2 * (fun a b => Γ a.1 b.2 a.2 b.1 + kd a.2 b.2 * γ a.1 b.1 - γ a.1 a.2 * γ b.1 b.2) i j * mat 1 ↑j.1 ↑j.2
  have z := (psd_f f_Z.2.1).dot R.Z fun p r => by rw [zs, R.s1]
  --> z : 0 ≤ ∑ i, ∑ j, mat 2 ↑i ↑j * (16 * γ i j - ∑ q, Γ i q j q)
  have y := (psd_f f_Z.2.2).dot R.Y fun p r => by rw [zs, R.s1, kd_comm]
  --> y : 0 ≤ ∑ i, ∑ j, mat 3 ↑i ↑j * (2 * kd i j * (17 - ∑ q, γ q q) - (16 * γ i j - ∑ q, Γ i q j q))
  have n := mul_nonneg f_Z.1 R.n
  --> n : 0 ≤ nu * (272 - 32 * ∑ q, γ q q + ∑ p, ∑ q, Γ p q p q)
  have h := (psd_f f_h).dot R.g R.s1
  --> h : 0 ≤ ∑ i, ∑ j, (ht ↑i ↑j - c1 ↑i ↑j - 2 * c0 * mat 1 ↑i ↑j - 16 * (mat 2 ↑i ↑j - mat 3 ↑i ↑j) + (2 * ty + 32 * nu) * mat 0 ↑i ↑j) * γ i j
  have fa (p q r s) : FB ga p q r s = FB (gg 0) p q r s + mat 1 p q * mat 1 r s := (FB_a ..).trans (congrArg _ (FB_0 ..))
  have fb (p q r s) : FB (bb 2) p q r s = FB ga p q r s - FB (gg 1) p q r s + (nu*mat 0 p q - mat 2 p q + mat 3 p q) * mat 0 r s := by
    refine (FB_a (fun J i j => ga J i j - gg 1 J i j) ..).trans ?_; rw [FB_s, FB_0]; simp only [wy, mat, Po]; ring
  have G : 0 ≤ FD (bb 2) (fun p r s q => Γ p q r s) - 2 * FD (gg 1) (fun p r s q => Γ p q s r) + ∑ a : Pr, ∑ b : Pr, (FB ga a.1 a.2 b.1 b.2 + 3 * FB (gg 1) a.1 a.2 b.1 b.2) * (kd a.2 b.2 * γ a.1 b.1)
      - ∑ a : Pr, ∑ b : Pr, (nu*mat 0 a.1 a.2 - mat 2 a.1 a.2 + mat 3 a.1 a.2) * (kd b.1 b.2 * Γ a.1 b.2 a.2 b.1) - (∑ a : Pr, mat 1 a.1 a.2 * γ a.1 a.2)^2 := by
    refine (add_nonneg (add_nonneg g0 g1) gA).trans_eq ?_
    --> ⊢ ∑ i, ∑ j, FB (gg 0) ↑i.1 ↑i.2 ↑j.1 ↑j.2 * (Γ i.1 j.2 i.2 j.1 + kd i.2 j.2 * γ i.1 j.1 - γ i.1 i.2 * γ j.1 j.2 + γ i.1 i.2 * γ j.1 j.2) + ∑ i, ∑ j, FB (gg 1) ↑i.1 ↑i.2 ↑j.1 ↑j.2 * (3 * (kd i.2 j.2 * γ i.1 j.1) - Γ i.1 j.2 i.2 j.1 - 2 * Γ i.1 j.2 j.1 i.2) + ∑ i, ∑ j, mat 1 ↑i.1 ↑i.2 * (fun a b => Γ a.1 b.2 a.2 b.1 + kd a.2 b.2 * γ a.1 b.1 - γ a.1 a.2 * γ b.1 b.2) i j * mat 1 ↑j.1 ↑j.2 = …
    rw [sq, sum_mul_sum]; simp only [FD, mul_sum, ← sum_add_distrib, ← sum_sub_distrib]; sc; simp only [fb, fa, id]; /-> x✝³ : Pr;  x✝² : x✝³ ∈ univ;  x✝¹ : Pr;  x✝ : x✝¹ ∈ univ  ⊢ (long) -/ ring
  have e1 : ∑ a : Pr, ∑ b : Pr, (FB ga a.1 a.2 b.1 b.2 + 3 * FB (gg 1) a.1 a.2 b.1 b.2) * (kd a.2 b.2 * γ a.1 b.1) = ∑ p : Fin (no 0), ∑ s : Fin (no 0), c1 p s * γ p s := by
    simp only [Fintype.sum_prod_type, kd, ite_mul, mul_ite, zero_mul, mul_zero, one_mul, sum_ite_eq, mem_univ, if_true]
    --> ⊢ ∑ x, ∑ x_1, ∑ x_2, (FB ga ↑x ↑x_1 ↑x_2 ↑x_1 + 3 * FB (gg 1) ↑x ↑x_1 ↑x_2 ↑x_1) * γ x x_2 = ∑ p, ∑ s, c1 ↑p ↑s * γ p s
    refine sum_congr rfl fun p _ => ?_; rw [sum_comm]; sc; rw [c1, sum_range, sum_mul]; sc; congr 1; rw [← FB_m, ← FB_a, FB]
    --> p : Fin (no 0);  x✝⁴ : p ∈ univ;  x✝³ : Fin (no 0);  x✝² : x✝³ ∈ univ;  x✝¹ : Fin (no 0)
    --> x✝ : x✝¹ ∈ univ  ⊢ (long)
    split_ifs with m; simp [tT_m m]; sc; split_ifs with m; rfl; /-> x✝⁴ : x✝⁵ ∈ univ;  m✝ : ¬meet (an ↑p) (an ↑x✝³) (an ↑x✝⁵) (an ↑x✝³) = 0;  x✝¹ : ℕ;  x✝ : x✝¹ ∈ range nJ;  m : ¬(mem x✝¹ (al (an ↑p)) (al (an ↑x✝³)) = 1 ∧ mem x✝¹ (al (an ↑x✝⁵)) (al (an ↑x✝³)) = 1)  ⊢ (ga x✝¹ (Po x✝¹ ↑p ↑x✝³) (Po x✝¹ ↑x✝⁵ ↑x✝³) + 3 * gg 1 x✝¹ (Po x✝¹ ↑p ↑x✝³) (Po x✝¹ ↑x✝⁵ ↑x✝³)) * tT x✝¹ (an ↑p) (an ↑x✝³) (an ↑x✝⁵) (an ↑x✝³) = 0 -/ rw [tT, if_neg m, mul_zero]
  have k1 (p : Fin (no 0)) (f : Fin (no 0) → ℝ) : ∑ q, kd p q * f q = f p := by simp [kd]
  have ey : ∑ p : Fin (no 0), ∑ r : Fin (no 0), mat 3 p r * (2 * kd p r * (17 - ∑ q, γ q q)) = 2*ty*(17 - ∑ q, γ q q) := by
    simp [kd, ty, sum_range, ← sum_mul]; /-> ⊢ (∑ i, mat 3 ↑i ↑i) * (2 * (17 - ∑ q, γ q q)) = (2 * ∑ i, mat 3 ↑i ↑i) * (17 - ∑ q, γ q q) -/ ring
  rw [e1] at G; rw [b1] at r1
  --> r1 : (-(1 / 10 ^ 20) ≤ (FD (gg 1) fun p r s q => Γ p q s r) - FD (tr 1) fun p q r s => Γ p q s r) ∧ ((FD (gg 1) fun p r s q => Γ p q s r) - FD (tr 1) fun p q r s => Γ p q s r) ≤ 1 / 10 ^ 20
  --> G : 0 ≤ … + ∑ p, ∑ s, c1 ↑p ↑s * γ p s - … - …
  simp only [mul_sub _ (2*kd _ _*_), sum_sub_distrib, ey] at y
  --> y : 0 ≤ 2 * ty * (17 - ∑ q, γ q q) - ∑ x, ∑ x_1, mat 3 ↑x ↑x_1 * (16 * γ x x_1 - ∑ q, Γ x q x_1 q)
  simp only [Fintype.sum_prod_type, ← mul_sum, k1] at G
  --> G : 0 ≤ … - ∑ x, ∑ x_1, (nu * mat 0 ↑x ↑x_1 - mat 2 ↑x ↑x_1 + mat 3 ↑x ↑x_1) * ∑ x_2, Γ x x_2 x_1 x_2 - (∑ x, ∑ x_1, mat 1 ↑x ↑x_1 * γ x x_1) ^ 2
  simp only [id, mul_sub, sub_mul, add_mul, sum_add_distrib, sum_sub_distrib, mul_assoc, mul_left_comm _ (16:ℝ), ← mul_sum, k1] at G z y h
  --> G : 0 ≤ … - (nu * ∑ i, ∑ x, Γ i x i x - ∑ x, ∑ x_1, mat 2 ↑x ↑x_1 * ∑ x_2, Γ x x_2 x_1 x_2 + ∑ x, ∑ x_1, mat 3 ↑x ↑x_1 * ∑ x_2, Γ x x_2 x_1 x_2) - …
  --> z : 0 ≤ 16 * ∑ i, ∑ i_1, mat 2 ↑i ↑i_1 * γ i i_1 - ∑ x, ∑ x_1, mat 2 ↑x ↑x_1 * ∑ q, Γ x q x_1 q
  --> y : 0 ≤ 2 * (ty * 17) - 2 * (ty * ∑ q, γ q q) - (16 * ∑ i, ∑ i_1, mat 3 ↑i ↑i_1 * γ i i_1 - ∑ x, ∑ x_1, mat 3 ↑x ↑x_1 * ∑ q, Γ x q x_1 q)
  --> h : 0 ≤ ∑ x, ∑ x_1, ht ↑x ↑x_1 * γ x x_1 - ∑ x, ∑ x_1, c1 ↑x ↑x_1 * γ x x_1 - 2 * (c0 * ∑ i, ∑ i_1, mat 1 ↑i ↑i_1 * γ i i_1) - (16 * ∑ i, ∑ i_1, mat 2 ↑i ↑i_1 * γ i i_1 - 16 * ∑ i, ∑ i_1, mat 3 ↑i ↑i_1 * γ i i_1) + (2 * (ty * ∑ i, γ i i) + 32 * (nu * ∑ i, γ i i))
  unfold cst; /-> ⊢ -(c0 ^ 2 + 34 * ty + 272 * nu + 1e-9) ≤ ∑ p, ∑ q, ht ↑p ↑q * γ p q + FD xe Γ / 2 -/ linarith [sq_nonneg (c0 + ∑ p : Fin (no 0), ∑ q : Fin (no 0), mat 1 p q * γ p q), r1.1, r1.2, r2.1, r2.2]
end Numerics
end

noncomputable section -- Two
namespace Numerics
variable [Fact Facts]
lemma twoB : TwoB (fun p : Fin (no 0) => ph 0 p) (fun x => 1/qs 0 ‖x‖) fun a b => FB xe a.1 a.2 b.1 b.2 := fun u h => by
  --> ⊢ ∑ a, ∑ b, (fun a b => FB xe ↑a.1 ↑a.2 ↑b.1 ↑b.2) a b * ((∫ (x : Space × Space), (fun p => ph 0 ↑p) a.1 x.1 * (fun p => ph 0 ↑p) a.2 x.2 * u x) * ∫ (x : Space × Space), (fun p => ph 0 ↑p) b.1 x.1 * (fun p => ph 0 ↑p) b.2 x.2 * u x) ≤ ∫ (x : Space × Space), (fun x => 1 / qs 0 ‖x‖) (x.1 - x.2) * u x ^ 2
  let c (a : Pr) := ∫ x : Space × Space, ph 0 a.1 x.1 * ph 0 a.2 x.2 * u x
  let y (J M i) := ∑ j ∈ range (dm J), zf c J M j * xx J i j
  have R : RM (1/2) (qs 0) (f2 0) := by
    have := qs_rm 0; rw [Nat.zero_min, gs0] at this; /-> this : RM (1 / 2) (qs 0) (fm 0) -/ exact this.cg (fun _ _ => rfl) fun n => by rw [f2, if_pos rfl]
  have D (p) : Dc (ph 0 p) := PL_dc ..
  have m : Md fun z : Space × Space => 1/qs 0 ‖z.1-z.2‖ := .bd (by have : Measurable (qs 0) := stp_m ..; fun_prop) 1000000 fun x => (qs_b (w := 0) (by omega) (x.1-x.2)).2
  have L (a : Pr) : HI (fun x : Space × Space => ph 0 a.1 x.1 * ph 0 a.2 x.2 * u x) (c a) := (((D a.1).pr (D a.2)).mul h).hi
  have Q := HI.bil (w := fun z : Space × Space => qs 0 ‖z.1-z.2‖) (M := fun a b : Pr => V4 0 a.1 b.1 b.2 a.2) univ univ (gy y) (gy y) (f := fun a x => ph 0 a.1 x.1 * ph 0 a.2 x.2) (g := fun a x => ph 0 a.1 x.1 * ph 0 a.2 x.2) fun a _ b _ => (ph_V two_pos R a.1.2 b.1.2 b.2.2 a.2.2).cg (fun _ => by ring) rfl
  --> Q : HI (fun x => qs 0 ‖x.1 - x.2‖ * ((∑ i, gy y i * (ph 0 (↑i.1) x.1 * ph 0 (↑i.2) x.2)) * ∑ j, gy y j * (ph 0 (↑j.1) x.1 * ph 0 (↑j.2) x.2))) (∑ i, ∑ j, gy y i * V4 0 ↑i.1 ↑j.1 ↑j.2 ↑i.2 * gy y j)
  have b := baz (q := fun z : Space × Space => qs 0 ‖z.1-z.2‖) (fun x => (qs_b (w := 0) (by omega) (x.1-x.2)).1) Q
    (HI.lin univ (gy y) fun a _ => L a) (m.dc h.sq).hi
  --> b : 2 * ∑ i, gy y i * c i - ∑ i, ∑ j, gy y i * V4 0 ↑i.1 ↑j.1 ↑j.2 ↑i.2 * gy y j ≤ ∫ (x : Space × Space), 1 / qs 0 ‖x.1 - x.2‖ * u x ^ 2
  refine le_trans ?_ b; grw [gVg]
  --> ⊢ … ≤ 2 * ∑ i, gy y i * c i - BS fun J M => ∑ i ∈ range (dm J), ∑ j ∈ range (dm J), y J M i * pn J i j * y J M j
  refine (Eq.trans ?_ ((FB_q xe c).trans ?_)).le
  --> ⊢ … = ∑ a, ∑ b, c a * FB xe ↑a.1 ↑a.2 ↑b.1 ↑b.2 * c b
  · simp only [c]; /-> ⊢ ∑ x, ∑ x_1, FB xe ↑x.1 ↑x.2 ↑x_1.1 ↑x_1.2 * ((∫ (x_2 : Space × Space), ph 0 (↑x.1) x_2.1 * ph 0 (↑x.2) x_2.2 * u x_2) * ∫ (x : Space × Space), ph 0 (↑x_1.1) x.1 * ph 0 (↑x_1.2) x.2 * u x) = ∑ x, ∑ x_1, (∫ (x_2 : Space × Space), ph 0 (↑x.1) x_2.1 * ph 0 (↑x.2) x_2.2 * u x_2) * FB xe ↑x.1 ↑x.2 ↑x_1.1 ↑x_1.2 * ∫ (x : Space × Space), ph 0 (↑x_1.1) x.1 * ph 0 (↑x_1.2) x.2 * u x -/ scr
  --> ⊢ ∑ J ∈ range nJ, ∑ M ∈ range (nM J), ∑ i ∈ range (dm J), ∑ j ∈ range (dm J), zf c J M i * xe J i j * zf c J M j = …
  simp only [gy, BS, sum_mul]; rw [← sc3', mul_sum, ← sum_sub_distrib]; refine sr fun J hJ => ?_; rw [mul_sum, ← sum_sub_distrib]; refine sr fun M _ => ?_
  --> J : ℕ;  hJ : J < nJ;  M : ℕ;  x✝ : M < nM J
  --> ⊢ … = 2 * ∑ k, cC J M (an ↑k.1) (an ↑k.2) * y J M (Po J ↑k.1 ↑k.2) * c k - …
  simp only [mul_right_comm _ (y _ _ _) (c _), ← zf_s hJ, xe, mul_sub, sub_mul, sum_sub_distrib]; congr 1
  --> ⊢ ∑ x ∈ range (dm J), ∑ x_1 ∈ range (dm J), zf c J M x * (2 * xx J x x_1) * zf c J M x_1 = 2 * ∑ i ∈ range (dm J), zf c J M i * y J M i
  · simp only [y, mul_sum]; /-> ⊢ … = ∑ x ∈ range (dm J), ∑ i ∈ range (dm J), 2 * (zf c J M x * (zf c J M i * xx J x i)) -/ scr
  --> ⊢ ∑ x ∈ range (dm J), ∑ x_1 ∈ range (dm J), (zf c J M x * ∑ k ∈ range (dm J), xx J k x * px J x_1 k) * zf c J M x_1 = …
  rw [bilsw]; refine sr fun i _ => sr fun j hj => ?_; congr 2; simp only [sum_mul]; rw [sum_comm]; refine sr fun k hk => ?_; rw [px, if_pos ⟨hk,hj⟩, mul_sum]; /-> i : ℕ;  x✝ : i < dm J;  j : ℕ;  hj : j < dm J;  k : ℕ;  hk : k < dm J  ⊢ ∑ i_1 ∈ range (dm J), xx J k i * (pn J k i_1 * xx J i_1 j) = ∑ x ∈ range (dm J), xx J k i * pn J k x * xx J x j -/ scr
end Numerics
end

noncomputable section -- Low
namespace Numerics
variable [Fact Facts]
lemma onsager (x : Cf) : 0 ≤ ∑ i, ∑ j ∈ univ.erase i, KK 0 0 ‖x i - x j‖ + 17*k0 0 - 2*∑ i, KK 0 1 ‖x i‖ + k0 1 := by
  let f (w) (x z : Space) := ∑ k ∈ range nk, cf w k * gau (ca w k) (z-x)
  have h {v w} (a : v < 2) (b : w < 2) (x y) : HI (fun z => f v x z * f w y z) (KK v w ‖x-y‖) :=
    (HI.bil _ _ (cf v) (cf w) fun k hk l hl => gau_conv (f_ca v a k (mr hk)) (f_ca w b l (mr hl)) x y).cg (fun _ => one_mul _) (by unfold KK kc ka; /-> v w : ℕ;  a : v < 2;  b : w < 2;  x y : Space  ⊢ ∑ i ∈ range nk, ∑ j ∈ range nk, cf v i * (√(Real.pi / (ca v i + ca w j)) ^ 3 * g1 (ca v i * ca w j / (ca v i + ca w j)) ‖x - y‖) * cf w j = ∑ k ∈ range nk, ∑ l ∈ range nk, cf v k * √(Real.pi / (ca v k + ca w l)) ^ 3 * cf w l * g1 (ca v k * ca w l / (ca v k + ca w l)) ‖x - y‖ -/ scr)
  have z (w) : KK w w 0 = k0 w := by simp [KK, k0, g1]
  refine ((((HI.su fun i => HI.su fun j => h two_pos two_pos (x i) (x j)).sub ((HI.su fun i => h two_pos one_lt_two (x i) 0).cm 2)).add (h one_lt_two one_lt_two 0 0)).nn fun z => ?_).trans_eq (by simp [z])
  --> z : Space
  --> ⊢ 0 ≤ ∑ i, ∑ i_1, f 0 (x i) z * f 0 (x i_1) z - 2 * ∑ i, f 0 (x i) z * f 1 0 z + f 1 0 z * f 1 0 z
  simp only [← mul_sum, ← sum_mul]; /-> ⊢ 0 ≤ (∑ i, f 0 (x i) z) * ∑ i, f 0 (x i) z - 2 * ((∑ i, f 0 (x i) z) * f 1 0 z) + f 1 0 z * f 1 0 z -/ linarith [sq_nonneg (∑ i, f 0 (x i) z - f 1 0 z)]
lemma q0_le {x : Space} (h : x ≠ 0) : 1/qs 0 ‖x‖ ≤ 1/(bs 0*‖x‖) - KK 0 0 ‖x‖ + eps := by
  obtain ⟨j,a,b,c,d⟩ := qs_c 0 (norm_nonneg x)
  --> j : ℕ;  a : j ≤ nR;  b : 1 / qs 0 ‖x‖ = wv 0 j;  c : rg j ≤ ‖x‖;  d : j < nR → ‖x‖ < rg (j + 1)
  have := bs0
  --> this : 0 < bs 0
  rw [b, wv, if_pos rfl]; gcongr ?_ - ?_ + _
  --> ⊢ (if j < nR then 1 / (bs 0 * rg (j + 1)) else 0) ≤ 1 / (bs 0 * ‖x‖)
  · split_ifs with e; gcongr; exact (d e).le; /-> e : ¬j < nR  ⊢ 0 ≤ 1 / (bs 0 * ‖x‖) -/ positivity
  --> ⊢ KK 0 0 ‖x‖ ≤ ub 0 1 j
  · simpa using ub_le two_pos 1 a c d
lemma lower {E} (hE : E ≤ 17*lam - 136*eps - 17/2*k0 0 - k0 1/2 - cst) : PosE (bs 0) E := .mk fun ψ s n => by
  --> ⊢ 0 ≤ ∫ (x : Cf), enF (bs 0) E ψ x
  obtain ⟨γ,Γ,R,a,b⟩ := many (φ := fun p : Fin (no 0) => ph 0 p) (fun p => PL_dc ..) (fun p q => by simp [(ph_on two_pos p.2 q.2).e, kd, Fin.ext_iff]) s.d ⟨0,f_size.1⟩ s.p n (s.s.differentiable (by simp)) s.dd v1_md (qs_m 0) (fun x => (qs_b (by omega) x).2) oneB twoB
  --> γ : Fin (no 0) → Fin (no 0) → ℝ;  Γ : Fin (no 0) → Fin (no 0) → Fin (no 0) → Fin (no 0) → ℝ
  --> R : RDM γ Γ
  --> a : ∑ p, ∑ q, ht ↑p ↑q * γ p q ≤ ∑ i, ∫ (x : Cf), 1 / (2 * bs 0 ^ 2) * ∑ d, PD i d ψ x ^ 2 + v1 (x i) * ψ x ^ 2
  --> b : ∑ a, ∑ b, FB xe ↑a.1 ↑a.2 ↑b.1 ↑b.2 * Γ a.1 a.2 b.1 b.2 ≤ ∑ i, ∑ j ∈ univ.erase i, ∫ (x : Cf), 1 / qs 0 ‖x i - x j‖ * ψ x ^ 2
  have I := ((HI.su fun i => (((Dc.sum univ fun d => (s.dd i d).sq).cm (1/(2*bs 0^2))).add ((v1_md.ap i).dc s.d.sq)).hi).add ((HI.su fun i => HI.sum (univ.erase i) fun j _ => ((Md.bd (f := fun x : Cf => 1/qs 0 ‖x i - x j‖) (by have : Measurable (qs 0) := stp_m ..; fun_prop) _ fun x => (qs_b (by omega) _).2).dc s.d.sq).hi).cm (1/2))).add (s.d.sq.hi.cm cst)
  --> I : HI (fun x => ∑ i, (1 / (2 * bs 0 ^ 2) * ∑ i_1, PD i i_1 ψ x ^ 2 + v1 (x i) * ψ x ^ 2) + 1 / 2 * ∑ i, ∑ i_1 ∈ univ.erase i, 1 / qs 0 ‖x i - x i_1‖ * ψ x ^ 2 + cst * ψ x ^ 2) (((∑ i, ∫ (x : Cf), 1 / (2 * bs 0 ^ 2) * ∑ i_1, PD i i_1 ψ x ^ 2 + v1 (x i) * ψ x ^ 2) + 1 / 2 * ∑ i, ∑ i_1 ∈ univ.erase i, ∫ (x : Cf), 1 / qs 0 ‖x i - x i_1‖ * ψ x ^ 2) + cst * ∫ (x : Cf), ψ x ^ 2)
  refine le_trans ?_ (integral_mono_ae I.i (en_i bs0 E s.d s.dd) ?_)
  --> ⊢ 0 ≤ ∫ (x : Cf), ∑ i, (1 / (2 * bs 0 ^ 2) * ∑ i_1, PD i i_1 ψ x ^ 2 + v1 (x i) * ψ x ^ 2) + 1 / 2 * ∑ i, ∑ i_1 ∈ univ.erase i, 1 / qs 0 ‖x i - x i_1‖ * ψ x ^ 2 + cst * ψ x ^ 2
  · rw [I.e, n]; have := cert R; unfold FD at this; /-> this : -cst ≤ ∑ p, ∑ q, ht ↑p ↑q * γ p q + (∑ a, ∑ b, FB xe ↑a.1 ↑a.2 ↑b.1 ↑b.2 * Γ a.1 a.2 b.1 b.2) / 2  ⊢ 0 ≤ ((∑ i, ∫ (x : Cf), … + v1 (x i) * ψ x ^ 2) + 1 / 2 * ∑ i, ∑ i_1 ∈ univ.erase i, ∫ (x : Cf), 1 / qs 0 ‖x i - x i_1‖ * ψ x ^ 2) + cst * 1 -/ linarith
  --> ⊢ (fun x => ∑ i, (1 / (2 * bs 0 ^ 2) * ∑ i_1, PD i i_1 ψ x ^ 2 + v1 (x i) * ψ x ^ 2) + 1 / 2 * ∑ i, ∑ i_1 ∈ univ.erase i, 1 / qs 0 ‖x i - x i_1‖ * ψ x ^ 2 + cst * ψ x ^ 2) ≤ᵐ[volume] enF (bs 0) E ψ
  have ae : ∀ᵐ x : Cf, ∀ i j, j ≠ i → x i - x j ≠ 0 := by
    simp only [ae_all_iff]; intro i j n
    --> i j : Fin 17;  n : j ≠ i  ⊢ ∀ᵐ (a : Cf), a i - a j ≠ 0
    obtain ⟨y,h⟩ := exists_ne (0:Space)
    --> y : Space;  h : y ≠ 0
    have := Measure.addHaar_submodule (volume : Measure Cf) (LinearMap.ker (LinearMap.proj (R := ℝ) (φ := fun _ : Fin 17 => Space) i - LinearMap.proj j)) fun e => h (by have k : (Pi.single i y : Cf) i - (Pi.single i y : Cf) j = 0 := Submodule.eq_top_iff'.1 e (Pi.single i y); /-> e : (LinearMap.proj i - LinearMap.proj j).ker = ⊤  ⊢ y = 0 -/ simpa [n] using k)
    --> this : volume ↑(LinearMap.proj i - LinearMap.proj j).ker = 0
    filter_upwards [measure_eq_zero_iff_ae_notMem.1 this] with x k
    --> x : Cf;  k : x ∉ ↑(LinearMap.proj i - LinearMap.proj j).ker  ⊢ x i - x j ≠ 0
    exact k
  filter_upwards [ae] with x h
  --> x : Cf;  h : ∀ (i j : Fin 17), j ≠ i → x i - x j ≠ 0  ⊢ … ≤ enF (bs 0) E ψ x
  have p := sum_le_sum (s := univ) fun i _ => sum_le_sum fun j (n : j ∈ univ.erase i) => q0_le (h i j (ne_of_mem_erase n))
  --> p : ∑ i, ∑ i_1 ∈ univ.erase i, 1 / qs 0 ‖x i - x i_1‖ ≤ ∑ i, ∑ i_1 ∈ univ.erase i, (1 / (bs 0 * ‖x i - x i_1‖) - KK 0 0 ‖x i - x i_1‖ + eps)
  have q : ∑ i, v1 (x i) + 1/2 * ∑ i, ∑ j ∈ univ.erase i, 1/qs 0 ‖x i - x j‖ + cst ≤ pot (bs 0) E x := by
    simp only [v1, pot, sum_add_distrib, sum_sub_distrib, sum_const, card_erase_of_mem (mem_univ _), card_univ, Fintype.card_fin, nsmul_eq_mul, Nat.reduceSub, Nat.cast_ofNat] at p ⊢
    --> p : … ≤ ∑ x_1, ∑ x_2 ∈ univ.erase x_1, 1 / (bs 0 * ‖x x_1 - x x_2‖) - ∑ x_1, ∑ x_2 ∈ univ.erase x_1, KK 0 0 ‖x x_1 - x x_2‖ + 17 * (16 * eps)
    --> ⊢ ∑ x_1, KK 0 1 ‖x x_1‖ - ∑ x_1, VB (bs 0 * ‖x x_1‖) - 17 * lam + … + cst ≤ 1 / 2 * ∑ i, ∑ j ∈ univ.erase i, 1 / (bs 0 * ‖x i - x j‖) - ∑ x_1, VB (bs 0 * ‖x x_1‖) - E
    linarith [onsager x]
  simp only [enF, sum_add_distrib, ← mul_sum, ← sum_mul]; /-> ⊢ 1 / (2 * bs 0 ^ 2) * ∑ i, ∑ i_1, PD i i_1 ψ x ^ 2 + (∑ i, v1 (x i)) * ψ x ^ 2 + 1 / 2 * ((∑ i, ∑ i_1 ∈ univ.erase i, 1 / qs 0 ‖x i - x i_1‖) * ψ x ^ 2) + cst * ψ x ^ 2 ≤ 1 / (2 * bs 0 ^ 2) * ∑ i, ∑ i_1, PD i i_1 ψ x ^ 2 + pot (bs 0) E x * ψ x ^ 2 -/ linarith [mul_le_mul_of_nonneg_right q (sq_nonneg (ψ x))]
end Numerics
end

noncomputable section -- Hi
section
open RealInnerProductSpace
namespace Numerics
variable [Fact Facts]
abbrev SO := Fin n1
def TT (w : ℕ) (a b c d : SO) := tt w a b c d
lemma lsum {w} (hw : w < 3) (a b : SO) (F : ℕ → ℕ → ℝ) (G : SO → SO → ℝ) (e : ∀ c d : SO, F c d = G c d) (z : ∀ c d, G c d ≠ 0 → kK w a b = cL w c d) :
    ∑ j ∈ range (ls w (kK w a b)), F (e1 w (kK w a b) j) (e2 w (kK w a b) j) = ∑ c, ∑ d, G c d := by
  refine (LK (range n1 ×ˢ range n1) _ (fun j => (e1 w (kK w a b) j, e2 w (kK w a b) j)) (fun p => ps w p.1 p.2) (fun p => F p.1 p.2) (fun j h => by simpa [and_assoc] using f_l2 w hw a a.2 b b.2 j h) fun ⟨c,d⟩ h n => ?_).symm.trans (by simp only [sum_product, sum_range, e])
  --> x✝ : ℕ × ℕ;  c d : ℕ;  h : (c, d) ∈ range n1 ×ˢ range n1;  n : F (c, d).1 (c, d).2 ≠ 0
  --> ⊢ ps w (c, d).1 (c, d).2 < ls w (kK w ↑a ↑b) ∧ (e1 w (kK w ↑a ↑b) (ps w (c, d).1 (c, d).2), e2 w (kK w ↑a ↑b) (ps w (c, d).1 (c, d).2)) = (c, d)
  simp at h; rw [z ⟨c,h.1⟩ ⟨d,h.2⟩ (by rwa [← e])]; /-> h : c < n1 ∧ d < n1  ⊢ ps w (c, d).1 (c, d).2 < ls w (cL w ↑⟨c, ⋯⟩ ↑⟨d, ⋯⟩) ∧ (e1 w (cL w ↑⟨c, ⋯⟩ ↑⟨d, ⋯⟩) (ps w (c, d).1 (c, d).2), e2 w (cL w ↑⟨c, ⋯⟩ ↑⟨d, ⋯⟩) (ps w (c, d).1 (c, d).2)) = (c, d) -/ simpa using f_l1 w hw c h.1 d h.2
lemma TT_k {w a b c d} (h : TT w a b c d ≠ 0) : kK w a b = cL w c d := by by_contra c; /-> h : TT w a b c✝ d ≠ 0;  c : ¬kK w ↑a ↑b = cL w ↑c✝ ↑d  ⊢ False -/ exact h (if_neg c)
lemma TT_ok {w a b c d} (hw : w < 2) (h : TT w a b c d ≠ 0) : TT w b a c d = -TT w a b c d ∧ TT w a c b d = -TT w a b c d ∧ TT w a b d c = -TT w a b c d ∧ zc 0 a+zc 0 b+zc 0 c+zc 0 d = 4 ∧ zc 1 a+zc 1 b+zc 1 c+zc 1 d = 4 ∧ (w = 0 ∨ a < n2 ∧ b < n2) := by
  have l := f_l1 w (by omega) c c.2 d d.2; rw [← TT_k h] at l
  --> l : ps w ↑c ↑d < ls w (kK w ↑a ↑b) ∧ e1 w (kK w ↑a ↑b) (ps w ↑c ↑d) = ↑c ∧ e2 w (kK w ↑a ↑b) (ps w ↑c ↑d) = ↑d
  have := f_t w hw a a.2 b b.2 _ l.1; rw [l.2.1, l.2.2] at this
  --> this : tok w ↑a ↑b ↑c ↑d = 1
  by_contra c; /-> h : TT w a b c✝ d ≠ 0;  l : ps w ↑c✝ ↑d < ls w (kK w ↑a ↑b) ∧ e1 w (kK w ↑a ↑b) (ps w ↑c✝ ↑d) = ↑c✝ ∧ e2 w (kK w ↑a ↑b) (ps w ↑c✝ ↑d) = ↑d;  this : tok w ↑a ↑b ↑c✝ ↑d = 1;  c : ¬(TT w b a c✝ d = -TT w a b c✝ d ∧ TT w a c✝ b d = -TT w a b c✝ d ∧ TT w a b d c✝ = -TT w a b c✝ d ∧ zc 0 ↑a + zc 0 ↑b + zc 0 ↑c✝ + zc 0 ↑d = 4 ∧ zc 1 ↑a + zc 1 ↑b + zc 1 ↑c✝ + zc 1 ↑d = 4 ∧ (w = 0 ∨ ↑a < n2 ∧ ↑b < n2))  ⊢ False -/ exact zero_ne_one ((if_neg c).symm.trans this)
lemma TT_a {w} (hw : w < 2) : A4 (TT w) := by
  have k {x y : ℝ} (a : x ≠ 0 → y = -x) (b : y ≠ 0 → x = -y) : x = -y := by grind
  exact ⟨fun _ _ _ _ => k (TT_ok hw · |>.1) (TT_ok hw · |>.1),fun _ _ _ _ => k (TT_ok hw · |>.2.1) (TT_ok hw · |>.2.1),fun _ _ _ _ => k (TT_ok hw · |>.2.2.1) (TT_ok hw · |>.2.2.1)⟩
lemma TT_z {x : SO} (h : ¬x < n2) : (∀ b c d, TT 1 x b c d = 0) ∧ (∀ b c d, TT 1 b x c d = 0) ∧ (∀ b c d, TT 1 b c x d = 0) ∧ ∀ b c d, TT 1 b c d x = 0 := by
  have a (b c d) : TT 1 x b c d = 0 := by by_contra n; have := (TT_ok one_lt_two n).2.2.2.2.2; /-> n : ¬TT 1 x b c d = 0;  this : 1 = 0 ∨ ↑x < n2 ∧ ↑b < n2  ⊢ False -/ omega
  have t := TT_a one_lt_two
  --> t : A4 (TT 1)
  refine ⟨a,?_,?_,?_⟩ <;> intro b c d <;> simp [t.s3 d x, t.s2 c x, t.s1 b x, a]
lemma tsum' {v} (hv : v < 3) (a b c d : SO) (F : ℕ → ℕ → ℝ) (G : SO → SO → SO → SO → ℝ) (e : ∀ x y : SO, F x y = G c d x y) :
    ∑ j ∈ range (ls v (kK v a b)), tt v a b (e1 v (kK v a b) j) (e2 v (kK v a b) j) * F (e1 v (kK v a b) j) (e2 v (kK v a b) j) = wS (TT v) G a b c d :=
  lsum hv a b (fun x y => tt v a b x y * F x y) _ (fun x y => by rw [e]; rfl) fun _ _ h => TT_k (left_ne_zero_of_mul h)
lemma sS_e {v} (hv : v < 3) (w) (a b c d : SO) : sS v w a b c d = wS (TT v) (TT w) a b c d := tsum' hv a b c d _ _ fun _ _ => rfl
lemma gT_e {v} (hv : v < 3) (w) (a b : SO) : gT v w a b = wg (TT v) (TT w) a b := by
  rw [show gT v w a b = gD v w a b by unfold gT gT0; split_ifs <;> rfl]; /-> ⊢ gD v w ↑a ↑b = wg (TT v) (TT w) a b -/ simp only [gD, wg, sum_range, sS_e hv]
lemma nT_e {v} (hv : v < 3) (w) : nT v w = wn (TT v) (TT w) := by simp only [nT, wn, sum_range, gT_e hv]
lemma memo (k) (F : ℕ → ℕ → ℝ) (c d : SO) : (if k = cL 1 c d then (if ps 1 c d < ls 1 k then F (e1 1 k (ps 1 c d)) (e2 1 k (ps 1 c d)) else 0) else F c d) = F c d := by
  by_cases e : k = cL 1 c d <;> simp [e, f_l1 1 (by omega) c c.2 d d.2]
lemma l13 : 1 < 3 := by omega
lemma sM_e (w) (a b c d : SO) : sM w a b c d = wS (TT 1) (TT w) a b c d := (memo _ (sM0 w a b) c d).trans (sS_e l13 ..)
lemma uM_e (w) (a b c d : SO) : uM w a b c d = wS (TT 1) (wS (TT 1) (TT w)) a b c d := (memo _ (uM0 w a b) c d).trans (tsum' l13 a b c d _ _ (sM_e w c d))
lemma z1_e (w) (a b c d : SO) : z1 w a b c d = wZ1 (TT 1) (TT w) a b c d := by simp only [z1, tg, sum_range, gT_e l13, nT_e l13, uM_e]; /-> ⊢ tt 1 ↑a ↑b ↑c ↑d * wn (TT 1) (TT w) / 24 - (∑ x, tt 1 ↑a ↑b ↑c ↑x * wg (TT 1) (TT w) d x) / 6 + (∑ x, tt 1 ↑a ↑b ↑d ↑x * wg (TT 1) (TT w) c x) / 6 + wS (TT 1) (wS (TT 1) (TT w)) a b c d / 4 = wZ1 (TT 1) (TT w) a b c d -/ rfl
lemma z2_e (w) (a b c d : SO) : z2 w a b c d = wZ2 (TT 1) (TT w) a b c d := by simp only [z2, tg, sum_range, gT_e l13, uM_e]; /-> ⊢ (∑ x, tt 1 ↑b ↑c ↑d ↑x * wg (TT 1) (TT w) a x) / 6 - (∑ x, tt 1 ↑a ↑c ↑d ↑x * wg (TT 1) (TT w) b x) / 6 - wS (TT 1) (wS (TT 1) (TT w)) a c b d / 4 + wS (TT 1) (wS (TT 1) (TT w)) a d b c / 4 = wZ2 (TT 1) (TT w) a b c d -/ rfl
lemma tz0 (a b c d : SO) : tz 0 a b c d = wS (TT 1) (wZ1 (TT 1) (TT 1)) a b c d := tsum' l13 a b c d (zM 0 c d) _ fun x y => (memo _ (zM0 0 c d) x y).trans (z1_e ..)
lemma tz1 (a b c d : SO) : tz 1 a b c d = wS (TT 1) (wZ2 (TT 1) (TT 1)) a b c d := tsum' l13 a b c d (zM 1 c d) _ fun x y => (memo _ (zM0 1 c d) x y).trans (z2_e ..)
lemma v6_e (x y z w : SO) : v6 x y z w = wV (TT 1) x y z w := by
  simp only [v6, wV, gT_e l13]; congr 2
  --> ⊢ ∑ j ∈ range (ls 2 (kK 2 ↑x ↑z)), sM 1 (↑x) (e1 2 (kK 2 ↑x ↑z) j) (↑z) (e2 2 (kK 2 ↑x ↑z) j) * sM 1 (↑y) (e2 2 (kK 2 ↑x ↑z) j) (↑w) (e1 2 (kK 2 ↑x ↑z) j) = ∑ c, ∑ d, wS (TT 1) (TT 1) x c z d * wS (TT 1) (TT 1) y d w c
  refine lsum (by omega) x z (fun c d => sM 1 x c z d * sM 1 y d w c) _ (by simp [sM_e]) fun c d h => ?_
  --> c d : SO;  h : wS (TT 1) (TT 1) x c z d * wS (TT 1) (TT 1) y d w c ≠ 0  ⊢ kK 2 ↑x ↑z = cL 2 ↑c ↑d
  obtain ⟨e,-,h⟩ := exists_ne_zero_of_sum_ne_zero (left_ne_zero_of_mul h)
  --> e : SO;  h : ∑ f, TT 1 x c e f * TT 1 z d e f ≠ 0
  obtain ⟨f,-,h⟩ := exists_ne_zero_of_sum_ne_zero h
  --> f : SO;  h : TT 1 x c e f * TT 1 z d e f ≠ 0
  obtain ⟨a,b⟩ := mul_ne_zero_iff.1 h
  --> a : TT 1 x c e f ≠ 0;  b : TT 1 z d e f ≠ 0
  have A := (TT_ok one_lt_two a).2.2.2.2.2.resolve_left one_ne_zero; have B := (TT_ok one_lt_two b).2.2.2.2.2.resolve_left one_ne_zero
  --> A : ↑x < n2 ∧ ↑c < n2;  B : ↑z < n2 ∧ ↑d < n2
  exact (f_x _ A.1 _ A.2 _ B.1 _ B.2).resolve_left (by simp [TT_k a, TT_k b])
lemma r2_e (a b c d : SO) : r2 a b c d = wR (TT 1) a b c d := by
  unfold r2; split_ifs with h; /-> h : ↑a < n2 ∧ ↑b < n2 ∧ ↑c < n2 ∧ ↑d < n2  ⊢ (tz 0 ↑a ↑b ↑c ↑d + tz 1 ↑a ↑b ↑c ↑d + tz 1 ↑c ↑d ↑a ↑b) / 2 + v6 ↑a ↑b ↑c ↑d - v6 ↑a ↑b ↑d ↑c = wR (TT 1) a b c d -/ simp only [tz0, tz1, v6_e, wR]
  --> h : ¬(↑a < n2 ∧ ↑b < n2 ∧ ↑c < n2 ∧ ↑d < n2)  ⊢ 0 = wR (TT 1) a b c d
  simp only [not_and_or] at h; /-> h : ¬↑a < n2 ∨ ¬↑b < n2 ∨ ¬↑c < n2 ∨ ¬↑d < n2 -/ obtain h|h|h|h := h <;> simp [wR, wV, wZ1, wZ2, wT, wg, wS, TT_z h]
lemma aa_e (a b c d : SO) : aa a b c d = TT 0 a b c d + (wZ1 (TT 1) (TT 0) a b c d + wZ2 (TT 1) (TT 0) a b c d) := by
  unfold aa; congr 1; split_ifs with h; /-> h : ↑a < n2 ∧ ↑b < n2 ∧ ↑c < n2 ∧ ↑d < n2  ⊢ z1 0 ↑a ↑b ↑c ↑d + z2 0 ↑a ↑b ↑c ↑d = wZ1 (TT 1) (TT 0) a b c d + wZ2 (TT 1) (TT 0) a b c d -/ rw [z1_e, z2_e]
  --> h : ¬(↑a < n2 ∧ ↑b < n2 ∧ ↑c < n2 ∧ ↑d < n2)
  --> ⊢ 0 = wZ1 (TT 1) (TT 0) a b c d + wZ2 (TT 1) (TT 0) a b c d
  simp only [not_and_or] at h; obtain h|h|h|h := h <;> simp [wZ1, wZ2, wT, wg, wS, TT_z h]
lemma bs1 : 0 < bs 1 := by have := f_size; tauto
lemma rmC : RM (1/2) (fun r => 1/(bs 1*r)) (f2 1) := ((RM.cou one_half_pos le_rfl).cm (1/bs 1)).cg (fun r h => by rw [if_neg h.not_gt]; ring) fun n => by
  --> ⊢ 1 / bs 1 * (2 * TK (1 / 2) 0 (2 * n + 1) / GM (1 / 2) (2 * n + 2)) = f2 1 n
  rw [f2, if_neg one_ne_zero, tk_eq (gs_pos 0), gm_eq, gs0]
lemma rmV : RM 1 (fun r => VB (bs 1*r)) fv := by
  have b := bs1; have p : 0 ≤ rb := by unfold rb; /-> b : 0 < bs 1  ⊢ 0 ≤ 10.3 / bs 1 -/ positivity
  --> b : 0 < bs 1
  refine ((((RM.ind one_pos p 0).cm (54/(2*10.3))).add ((RM.ind one_pos p 1).cm (-(18*bs 1^2/(2*10.3^3))))).add ((RM.cou one_pos p).cm (18/bs 1))).cg (fun r h => ?_) fun n => ?_
  --> r : ℝ;  h : 0 ≤ r
  --> ⊢ (54 / (2 * 10.3) * ((if r < rb then 1 else 0) * r ^ (2 * 0)) + -(18 * bs 1 ^ 2 / (2 * 10.3 ^ 3)) * ((if r < rb then 1 else 0) * r ^ (2 * 1)) + 18 / bs 1 * if r < rb then 0 else 1 / r) = VB (bs 1 * r)
  · have : r < rb ↔ bs 1*r < 10.3 := lt_div_iff₀' b
    simp only [VB, this]; /-> ⊢ (54 / (2 * 10.3) * ((if bs 1 * r < 10.3 then 1 else 0) * r ^ (2 * 0)) + -(18 * bs 1 ^ 2 / (2 * 10.3 ^ 3)) * ((if bs 1 * r < 10.3 then 1 else 0) * r ^ (2 * 1)) + 18 / bs 1 * if bs 1 * r < 10.3 then 0 else 1 / r) = if bs 1 * r < 10.3 then 18 * (3 * 10.3 ^ 2 - (bs 1 * r) ^ 2) / (2 * 10.3 ^ 3) else 18 / (bs 1 * r) -/ split_ifs <;> norm_num <;> ring
  --> n : ℕ
  --> ⊢ 54 / (2 * 10.3) * (2 * (rb ^ (2 * (n + 0) + 3) * Boys (n + 0 + 1) (1 * rb ^ 2)) / GM 1 (2 * n + 2)) + -(18 * bs 1 ^ 2 / (2 * 10.3 ^ 3)) * (2 * (rb ^ (2 * (n + 1) + 3) * Boys (n + 1 + 1) (1 * rb ^ 2)) / GM 1 (2 * n + 2)) + 18 / bs 1 * (2 * TK 1 rb (2 * n + 1) / GM 1 (2 * n + 2)) = fv n
  · simp only [fv, ind, gm_eq, gs1, tk_eq one_pos]; /-> ⊢ … = 54 / (2 * 10.3) * (2 * (rb ^ (2 * (n + 0) + 3) * boys (n + 0 + 1) (1 * rb ^ 2)) / GM 1 (2 * n + 2)) + -(18 * bs 1 ^ 2 / (2 * 10.3 ^ 3)) * (2 * (rb ^ (2 * (n + 1) + 3) * boys (n + 1 + 1) (1 * rb ^ 2)) / GM 1 (2 * n + 2)) + 18 / bs 1 * (2 * TK 1 rb (2 * n + 1) / GM 1 (2 * n + 2)) -/ rfl
lemma mg_kin (α β : MI) (d) : HI (fun x => pd d (mg α) x * pd d (mg β) x) (∏ e, if e = d then k1 (α e) (β e) else gm 1 (α e+β e)) := by
  simp only [mg_pg, pg_pd, pg, ← prod_mul_distrib]
  have g (x) : g1 1 x = g1 (1/2) x * g1 (1/2) x := by simp only [g1, ← Real.exp_add]; congr 1; /-> ⊢ -1 * x ^ 2 = -(1 / 2) * x ^ 2 + -(1 / 2) * x ^ 2 -/ ring
  refine HI.tp (f := fun e x => Polynomial.eval x (Function.update (fun d => (Polynomial.X : Polynomial ℝ)^α d) d _ e) * g1 (1/2) x * (Polynomial.eval x (Function.update (fun d => (Polynomial.X : Polynomial ℝ)^β d) d _ e) * g1 (1/2) x)) fun e => ?_
  --> e : Fin 3  ⊢ (long)
  have G := GM_hi one_pos
  --> G : ∀ (n : ℕ), HI (fun x => x ^ n * g1 1 x) (GM 1 n)  ⊢ (long)
  split_ifs with h <;> simp only [k1, gm_eq, gs1]
  --> h : e = d  ⊢ (long)
  · exact (((((G _).cm _).sub ((G _).cm _)).sub ((G _).cm _)).add (G _)).cg (fun x => by simp [h, g, Polynomial.derivative_X_pow]; ring) rfl
  --> h : ¬e = d  ⊢ (long)
  · exact (G _).cg (fun x => by simp [h, g]; ring) rfl
lemma PL_pd (s D c d x) : pd d (PL s D c) x = ∑ i ∈ range (sz s D), c i * pd d (mg (X s i)) x := by
  unfold PL; rw [pd, (HasFDerivAt.fun_sum fun k _ => ((mg_pg (X s k) ▸ pg_df _ _ : Differentiable ℝ (mg (X s k))) x).hasFDerivAt.const_mul (c k)).fderiv]; /-> ⊢ (∑ i ∈ range (sz s D), c i • fderiv ℝ (mg (X s i)) x) (EuclideanSpace.single d 1) = … -/ simp [pd]
def H1 (p q : ℕ) := if oc 1 p = oc 1 q then ∑ i ∈ range (sz (oc 1 p) (od 1)), ∑ j ∈ range (sz (oc 1 p) (od 1)), orb 1 p i * hm (oc 1 p) i j * orb 1 q j else 0
lemma ph_h {p q} (hp : p < no 1) (hq : q < no 1) : HI (fun x => 1/(2*bs 1^2) * ∑ d, pd d (ph 1 p) x * pd d (ph 1 q) x - VB (bs 1*‖x‖) * (ph 1 p x * ph 1 q x)) (H1 p q) := by
  have a := f_oc 1 one_lt_two p hp; have b := f_oc 1 one_lt_two q hq; have o : od 1 ≤ nD := by have := od_le one_lt_two; /-> a : oc 1 p < 8;  b : oc 1 q < 8;  this : 2 * od 1 ≤ nD -/ omega
  --> a : oc 1 p < 8;  b : oc 1 q < 8
  refine (((HI.su fun d => HI.bil (w := fun _ => 1) (range (sz (oc 1 p) (od 1))) (range (sz (oc 1 q) (od 1))) (orb 1 p) (orb 1 q) fun i _ j _ => (mg_kin (X (oc 1 p) i) (X (oc 1 q) j) d).cg (fun _ => (one_mul _).symm) rfl).cm (1/(2*bs 1^2))).sub (PL_k rmV a b o (orb 1 p) (orb 1 q))).cg (fun x => by simp only [ph, PL_pd, one_mul]) ?_
  unfold H1; rw [← sc3]; split_ifs with e
  --> e : oc 1 p = oc 1 q  ⊢ (long)
  · rw [← e, mul_sum, ← sum_sub_distrib]; sc; rw [mul_sum, ← sum_sub_distrib]; sc
    --> x✝² : x✝³ ∈ range (sz (oc 1 p) (od 1));  x✝ : x✝¹ ∈ range (sz (oc 1 p) (od 1))
    --> ⊢ 1 / (2 * bs 1 ^ 2) * ∑ k, (orb 1 p x✝³ * ∏ e, if e = k then k1 (X (oc 1 p) x✝³ e) (X (oc 1 p) x✝¹ e) else gm 1 (X (oc 1 p) x✝³ e + X (oc 1 p) x✝¹ e)) * orb 1 q x✝¹ - orb 1 p x✝³ * (g3 (oc 1 p) x✝³ x✝¹ * fv ((de (oc 1 p) x✝³ + de (oc 1 p) x✝¹) / 2)) * orb 1 q x✝¹ = orb 1 p x✝³ * hm (oc 1 p) x✝³ x✝¹ * orb 1 q x✝¹
    simp only [hm, sum_range, prod_range, ← sum_mul, ← mul_sum, X, Fin.ext_iff]; ring
  --> e : ¬oc 1 p = oc 1 q
  --> ⊢ 1 / (2 * bs 1 ^ 2) * ∑ i ∈ range (sz (oc 1 p) (od 1)), ∑ j ∈ range (sz (oc 1 q) (od 1)), ∑ k, (orb 1 p i * ∏ e, if e = k then k1 (X (oc 1 p) i e) (X (oc 1 q) j e) else gm 1 (X (oc 1 p) i e + X (oc 1 q) j e)) * orb 1 q j - 0 = 0
  rw [sr0 fun i hi => sr0 fun j hj => sum_eq_zero fun d _ => ?_]; /-> ⊢ 1 / (2 * bs 1 ^ 2) * 0 - 0 = 0 -/ simp
  --> i : ℕ;  hi : i < sz (oc 1 p) (od 1);  j : ℕ;  hj : j < sz (oc 1 q) (od 1);  d : Fin 3;  x✝ : d ∈ univ
  --> ⊢ (orb 1 p i * ∏ e, if e = d then … else …) * orb 1 q j = 0
  obtain ⟨k,h⟩ := par a b o hi hj e
  --> k : Fin 3;  h : (X (oc 1 p) i k + X (oc 1 q) j k) % 2 = 1
  rw [prod_eq_zero (mem_univ k)]; /-> ⊢ orb 1 p i * 0 * orb 1 q j = 0 -/ simp
  --> ⊢ (if k = d then k1 (X (oc 1 p) i k) (X (oc 1 q) j k) else gm 1 (X (oc 1 p) i k + X (oc 1 q) j k)) = 0
  generalize X _ i k = m at *; generalize X _ j k = n at *
  --> m n : ℕ;  h : (m + n) % 2 = 1  ⊢ (if k = d then k1 m n else gm 1 (m + n)) = 0
  split_ifs; swap; /-> h✝ : ¬k = d  ⊢ gm 1 (m + n) = 0 -/ rw [gm_eq, GM_odd h]
  --> h✝ : k = d  ⊢ k1 m n = 0
  cases m <;> cases n <;> simp (disch := omega) [k1, gm_eq, GM_odd] <;> omega
lemma wsym {ι} [Fintype ι] (σ : ι → ι) (I : Function.Involutive σ) (a b : ι → ℕ) (f : ι → ℝ) (h : ∀ x, a (σ x) = b x) (k : ∀ x, f (σ x) = f x) : ∑ x, w2 (a x) (b x) * f x = ∑ x, f x := by
  apply mul_left_cancel₀ (two_ne_zero (α := ℝ)); rw [two_mul, mul_sum]; nth_rw 1 [← I.bijective.sum_comp]; rw [← sum_add_distrib]; refine sum_congr rfl fun x _ => ?_
  --> x : ι;  x✝ : x ∈ univ  ⊢ ↑(w2 (a (σ x)) (b (σ x))) * f (σ x) + ↑(w2 (a x) (b x)) * f x = 2 * f x
  rw [← h (σ x), I, h, k]; unfold w2; /-> ⊢ ↑(if a x < b x then 2 else if b x = a x then 1 else 0) * f x + ↑(if b x < a x then 2 else if a x = b x then 1 else 0) * f x = 2 * f x -/ split_ifs <;> first | omega | (push_cast; ring)
lemma upper {E} (P : PosE (bs 1) E) : E * nrm ≤ en1 + en2/2 := by
  obtain ⟨A,Φ,n,va⟩ := ex_car n1
  --> A : CAR (Fin n1) (EuclideanSpace ℝ (Finset (Fin n1)));  Φ : EuclideanSpace ℝ (Finset (Fin n1))
  --> n : ⟪Φ, Φ⟫ = 1;  va : ∀ (x : Fin n1), (A.b x) Φ = 0
  obtain ⟨Ψ,eΨ⟩ : ∃ Ψ, Ψ = Φ + A.C4 (TT 0) Φ + A.P2 (TT 1) Φ := ⟨_,rfl⟩
  obtain ⟨h0,h1,h2,h3,h4,h5⟩ := A.trial (TT_a two_pos) (TT_a one_lt_two) n va eΨ
  --> h0 : ⟪Ψ, Ψ⟫ = 1 + wn (TT 0) (TT 0) / 24 + (∑ x, (∑ b, wR (TT 1) x b x b) / 7) / 8
  --> h1 : ∀ (x y : Fin n1), ⟪(A.b x) Ψ, (A.b y) Ψ⟫ = wg (TT 0) (TT 0) x y / 6 + (∑ b, wR (TT 1) x b y b) / 7
  --> h2 : ∀ (x y z w : Fin n1), ⟪(A.b y) ((A.b x) Ψ), (A.b w) ((A.b z) Ψ)⟫ = wS (TT 0) (TT 0) x y z w / 2 + wR (TT 1) x y z w
  --> h3 : ∀ (x y z w : Fin n1), ⟪Ψ, (A.b w) ((A.b z) ((A.b y) ((A.b x) Ψ)))⟫ = TT 0 x y z w + (wZ1 (TT 1) (TT 0) x y z w + wZ2 (TT 1) (TT 0) x y z w)
  --> h4 : ∀ (x y : Fin n1), ⟪Ψ, (A.b y) ((A.b x) Ψ)⟫ = 0
  --> h5 : ∀ (x y z w : Fin n1), ⟪(A.b w) Ψ, (A.b z) ((A.b y) ((A.b x) Ψ))⟫ = 0
  have z3 : 0 < 3 := by omega
  replace h0 : ⟪Ψ,Ψ⟫ = nrm := by simp only [h0, nrm, nT_e z3, p2, sum_range, r2_e]
  obtain ⟨R1,R2⟩ := A.rdm (fun x => x.1 < 17) (ρ := fun x y => pM x y) (R := fun a b c d => rr a b c d) (K := fun a b c d => aa a b c d) h0
    (fun x y => by rw [show pM x y = pD x y by unfold pM pT; split_ifs <;> rfl]; simp only [h1, pD, gT_e z3, p2, sum_range, r2_e]) (fun _ _ _ _ => by simp only [h2, rr, sS_e z3, r2_e]) (fun _ _ _ _ => by simp only [h3, aa_e]) h4 h5
  --> R1 : ∀ (p q : Fin n1), ⟪((A.ph fun x => ↑x < 17).b p) Ψ, ((A.ph fun x => ↑x < 17).b q) Ψ⟫ = CAR.Gq (fun x => ↑x < 17) (fun x y => pM ↑x ↑y) p q + if p = q ∧ ↑p < 17 then nrm else 0
  have N (s) (hs : s < 2) : Ψ ∈ _ := A.ph_ev (fun x => x.1 < 17) (z := fun x => kd (x.1%2) s) (v := Ψ) (by
    --> s : ℕ;  hs : s < 2  ⊢ Ψ ∈ A.Ev (fun x => if ↑x < 17 then -kd (↑x % 2) s else kd (↑x % 2) s) 0
    have e : (fun x : SO => if x.1 < 17 then -kd (x.1%2) s else kd (x.1%2) s) = fun x : SO => (zc s x:ℝ) - 1 := by funext x; unfold kd zc; /-> x : SO  ⊢ (if ↑x < 17 then -if ↑x % 2 = s then 1 else 0 else if ↑x % 2 = s then 1 else 0) = ↑(if ↑x % 2 = s then if ↑x < 17 then 0 else 2 else 1) - 1 -/ split_ifs <;> norm_num
    rw [e, eΨ]
    --> ⊢ Φ + (A.C4 (TT 0)) Φ + A.P2 (TT 1) Φ ∈ A.Ev (fun x => ↑(zc s ↑x) - 1) 0
    have g : Φ ∈ A.Ev (fun x => (zc s x:ℝ) - 1) 0 := by simp [CAR.ev, va]
    have k {w v} (hw : w < 2) (h : v ∈ A.Ev (fun x => (zc s x:ℝ) - 1) 0) : A.C4 (TT w) v ∈ A.Ev (fun x => (zc s x:ℝ) - 1) 0 := A.evC h fun a b c d n => by
      --> w : ℕ;  v : EuclideanSpace ℝ (Finset (Fin n1));  hw : w < 2;  h : v ∈ A.Ev (fun x => ↑(zc s ↑x) - 1) 0
      --> a b c d : Fin n1;  n : TT w a b c d ≠ 0
      --> ⊢ 0 + (↑(zc s ↑d) - 1) + (↑(zc s ↑c) - 1) + (↑(zc s ↑b) - 1) + (↑(zc s ↑a) - 1) = 0
      have : (zc s a+zc s b+zc s c+zc s d:ℝ) = 4 := by have := (TT_ok hw n).2.2.2; norm_cast; /-> this : zc 0 ↑a + zc 0 ↑b + zc 0 ↑c + zc 0 ↑d = 4 ∧ zc 1 ↑a + zc 1 ↑b + zc 1 ↑c + zc 1 ↑d = 4 ∧ (w = 0 ∨ ↑a < n2 ∧ ↑b < n2)  ⊢ zc s ↑a + zc s ↑b + zc s ↑c + zc s ↑d = 4 -/ interval_cases s <;> tauto
      linarith
    exact add_mem (add_mem g (k two_pos g)) (Submodule.smul_mem _ _ (k one_lt_two (k one_lt_two g))))
  --> N : ∀ s < 2, Ψ ∈ (A.ph fun x => ↑x < 17).Ev (fun x => kd (↑x % 2) s) (∑ x, if ↑x < 17 then kd (↑x % 2) s else 0)
  generalize A.ph (fun x => x.1 < 17) = B at *
  --> B : CAR (Fin n1) (EuclideanSpace ℝ (Finset (Fin n1)))
  --> R1 : ∀ (p q : Fin n1), ⟪(B.b p) Ψ, (B.b q) Ψ⟫ = …
  --> R2 : ∀ (p q r s : Fin n1), ⟪(B.b q) ((B.b p) Ψ), (B.b s) ((B.b r) Ψ)⟫ = CAR.G2 (fun x => ↑x < 17) (fun a b c d => rr ↑a ↑b ↑c ↑d) (fun a b c d => aa ↑a ↑b ↑c ↑d) p q r s + CAR.Ge (fun x => ↑x < 17) nrm (fun x y => pM ↑x ↑y) p r q s + CAR.Ge (fun x => ↑x < 17) nrm (fun x y => pM ↑x ↑y) q s p r - CAR.Ge (fun x => ↑x < 17) nrm (fun x y => pM ↑x ↑y) p s q r - CAR.Ge (fun x => ↑x < 17) nrm (fun x y => pM ↑x ↑y) q r p s
  --> N : ∀ s < 2, Ψ ∈ B.Ev (fun x => kd (↑x % 2) s) (∑ x, if ↑x < 17 then kd (↑x % 2) s else 0)
  let e : Fin (no 1) × Fin 2 ≃ SO := finProdFinEquiv.trans (finCongr (mul_comm _ _))
  have ee (x) : (e x).1 = 2*x.1.1+x.2.1 := add_comm _ _
  clear_value e
  let C : CAR (Fin (no 1) × Fin 2) _ := ⟨fun x => B.b (e x),fun x => B.c (e x),fun _ => B.adj _,fun x y v => by simp [B.bc, kd],fun _ _ => B.bb _ _⟩
  have N' (s : Fin 2) : Ψ ∈ C.Ev (fun x => kd x.2 s) (9-s.1) := by
    refine CAR.ev.2 ((Fintype.sum_equiv e _ _ fun x => ?_).trans ((CAR.ev.1 (N s s.2)).trans ?_))
    --> x : Fin (no 1) × Fin 2
    --> ⊢ kd x.2 s • (C.c x) ((C.b x) Ψ) = kd (↑(e x) % 2) ↑s • (B.c (e x)) ((B.b (e x)) Ψ)
    · simp [C, ee, kd, Fin.ext_iff, Nat.mod_eq_of_lt x.2.2]
    --> ⊢ (∑ x, if ↑x < 17 then kd (↑x % 2) ↑s else 0) • Ψ = (9 - ↑↑s) • Ψ
    congr 1; have : 17 ≤ n1 := by have := f_size; unfold n1; /-> this : 0 < no 0 ∧ no 0 ≤ 400 ∧ nJ ≤ 50 ∧ 0 < nJ ∧ nP ≤ nD ∧ 0 < nP ∧ 2 * od 0 ≤ nD ∧ 2 * od 1 ≤ nD ∧ 0 < bs 0 ∧ 0 < bs 1 ∧ 9 ≤ no 1  ⊢ 17 ≤ 2 * no 1 -/ omega
    --> ⊢ (∑ x, if ↑x < 17 then kd (↑x % 2) ↑s else 0) = 9 - ↑↑s
    rw [← sum_range fun x => if x < 17 then kd (x%2) s.1 else 0, ← sum_subset (range_mono this) fun x _ h => if_neg (mem_range.not.1 h)]
    --> ⊢ (∑ x ∈ range 17, if x < 17 then kd (x % 2) ↑s else 0) = 9 - ↑↑s
    fin_cases s <;> norm_num [sum_range_succ, kd]
  have hV (p q r s : Fin (no 1)) := ph_V one_lt_two rmC p.2 r.2 q.2 s.2
  --> hV : ∀ (p q r s : Fin (no 1)), HI (fun z => 1 / (bs 1 * ‖z.1 - z.2‖) * (ph 1 (↑p) z.1 * ph 1 (↑r) z.1 * (ph 1 (↑q) z.2 * ph 1 (↑s) z.2))) (V4 1 ↑p ↑r ↑q ↑s)
  have F := fock_pos (tensor_pos P bs1 (φ := fun p : Fin (no 1) => ph 1 p) (fun p => by unfold ph PL; simp only [mg_pg]; exact .sum fun i _ => contDiff_const.mul (pg_sm _ _)) (fun p => PL_dc ..)
    (fun p d => (Dc.sum _ fun i => Dc.cm (by rw [mg_pg]; exact (pg_dc one_half_pos _).cg fun x => (pg_pd ..).symm) _).cg fun x => (PL_pd ..).symm)
    (fun p q => by simpa [kd, Fin.ext_iff] using ph_on one_lt_two p.2 q.2) (fun p q => ph_h p.2 q.2) hV) C (Ψ := Ψ) (by simpa using N' 0) (by convert N' 1; /-> ⊢ 8 = 9 - ↑↑1 -/ norm_num)
  --> F : E * ⟪Ψ, Ψ⟫ ≤ ∑ p, ∑ q, H1 ↑p ↑q * ∑ s, ⟪(C.b (p, s)) Ψ, (C.b (q, s)) Ψ⟫ + (∑ p, ∑ q, ∑ r, ∑ s, V4 1 ↑p ↑r ↑q ↑s * ∑ a, ∑ b, ⟪(C.b (q, b)) ((C.b (p, a)) Ψ), (C.b (s, b)) ((C.b (r, a)) Ψ)⟫) / 2
  rw [h0] at F; refine F.trans_eq (congrArg₂ _ ?_ (congrArg (·/2) ?_))
  --> F : E * nrm ≤ …  ⊢ ∑ p, ∑ q, H1 ↑p ↑q * ∑ s, ⟪(C.b (p, s)) Ψ, (C.b (q, s)) Ψ⟫ = en1
  · simp only [en1, sum_range (n := no 1), sum_range (n := 2), C, R1, H1, ite_mul, zero_mul, CAR.Gq, gq, Fin.ext_iff, ee]
  --> F : E * nrm ≤ …
  --> ⊢ ∑ p, ∑ q, ∑ r, ∑ s, V4 1 ↑p ↑r ↑q ↑s * ∑ a, ∑ b, ⟪(C.b (q, b)) ((C.b (p, a)) Ψ), (C.b (s, b)) ((C.b (r, a)) Ψ)⟫ = en2
  have G (p q r s) : ⟪C.b q (C.b p Ψ), C.b s (C.b r Ψ)⟫ = gam (2*p.1.1+p.2.1) (2*q.1.1+q.2.1) (2*r.1.1+r.2.1) (2*s.1.1+s.2.1) := by
    simp only [C, R2, ← ee, CAR.Ge, Fin.ext_iff]; rfl
  clear_value C
  let f (x : Fin (no 1) × Fin (no 1) × Fin (no 1) × Fin (no 1)) := V4 1 x.1 x.2.2.1 x.2.1 x.2.2.2 * ∑ a, ∑ b, ⟪C.b (x.2.1,b) (C.b (x.1,a) Ψ), C.b (x.2.2.2,b) (C.b (x.2.2.1,a) Ψ)⟫
  have s1 := wsym (fun x => (x.2.2.1,x.2.2.2,x.1,x.2.1)) (fun _ => rfl) (fun x => x.1.1+x.2.1.1) (fun x => x.2.2.1.1+x.2.2.2.1) f (fun _ => rfl) fun ⟨p,q,r,s⟩ =>
    congrArg₂ (·*·) ((hV r s p q).eq (hV p q r s) fun _ => by ring) (by sc; /-> x✝⁶ : Fin (no 1) × Fin (no 1) × Fin (no 1) × Fin (no 1);  p q r s : Fin (no 1);  x✝⁵ : Fin 2;  x✝⁴ : x✝⁵ ∈ univ;  x✝³ : Fin 2;  x✝² : x✝³ ∈ univ;  x✝¹ : Finset (Fin n1);  x✝ : x✝¹ ∈ univ  ⊢ (long) -/ exact real_inner_comm ..)
  --> s1 : ∑ x, ↑(w2 (↑x.1 + ↑x.2.1) (↑x.2.2.1 + ↑x.2.2.2)) * f x = ∑ x, f x
  have s2 := wsym (fun x => (x.2.1,x.1,x.2.2.2,x.2.2.1)) (fun _ => rfl) (fun x => x.1.1+x.2.2.1.1) (fun x => x.2.1.1+x.2.2.2.1) (fun x : Fin (no 1) × Fin (no 1) × Fin (no 1) × Fin (no 1) => w2 (x.1.1+x.2.1.1) (x.2.2.1.1+x.2.2.2.1) * f x) (fun _ => rfl) fun ⟨p,q,r,s⟩ =>
    congrArg₂ (·*·) (by simp only [add_comm]) (congrArg₂ (·*·) (((hV q p s r).mp Measure.measurePreserving_swap).eq (hV p q r s) fun _ => by dsimp; rw [norm_sub_rev]; ring) (by rw [sum_comm]; refine sum_congr rfl fun _ _ => sum_congr rfl fun _ _ => ?_; dsimp only; /-> x✝⁴ : Fin (no 1) × Fin (no 1) × Fin (no 1) × Fin (no 1);  p q r s : Fin (no 1);  x✝³ : Fin 2;  x✝² : x✝³ ∈ univ;  x✝¹ : Fin 2;  x✝ : x✝¹ ∈ univ  ⊢ ⟪(C.b (p, x✝³)) ((C.b (q, x✝¹)) Ψ), (C.b (r, x✝³)) ((C.b (s, x✝¹)) Ψ)⟫ = ⟪(C.b (q, x✝¹)) ((C.b (p, x✝³)) Ψ), (C.b (s, x✝¹)) ((C.b (r, x✝³)) Ψ)⟫ -/ rw [C.bb (p,_), C.bb (r,_), inner_neg_neg]))
  --> s2 : ∑ x, ↑(w2 (↑x.1 + ↑x.2.2.1) (↑x.2.1 + ↑x.2.2.2)) * (↑(w2 (↑x.1 + ↑x.2.1) (↑x.2.2.1 + ↑x.2.2.2)) * f x) = ∑ x, ↑(w2 (↑x.1 + ↑x.2.1) (↑x.2.2.1 + ↑x.2.2.2)) * f x
  have := (s2.trans s1).symm; simp only [Fintype.sum_prod_type, f] at this; rw [this]
  --> this : ∑ x, ∑ x_1, ∑ x_2, ∑ x_3, V4 1 ↑x ↑x_2 ↑x_1 ↑x_3 * ∑ x_4, ∑ x_5, ⟪(C.b (x_1, x_5)) ((C.b (x, x_4)) Ψ), (C.b (x_3, x_5)) ((C.b (x_2, x_4)) Ψ)⟫ = ∑ x, ∑ x_1, ∑ x_2, ∑ x_3, ↑(w2 (↑x + ↑x_2) (↑x_1 + ↑x_3)) * (↑(w2 (↑x + ↑x_1) (↑x_2 + ↑x_3)) * (V4 1 ↑x ↑x_2 ↑x_1 ↑x_3 * ∑ x_4, ∑ x_5, ⟪(C.b (x_1, x_5)) ((C.b (x, x_4)) Ψ), (C.b (x_3, x_5)) ((C.b (x_2, x_4)) Ψ)⟫))
  --> ⊢ ∑ x, ∑ x_1, ∑ x_2, ∑ x_3, ↑(w2 (↑x + ↑x_2) (↑x_1 + ↑x_3)) * (↑(w2 (↑x + ↑x_1) (↑x_2 + ↑x_3)) * (V4 1 ↑x ↑x_2 ↑x_1 ↑x_3 * ∑ x_4, ∑ x_5, ⟪(C.b (x_1, x_5)) ((C.b (x, x_4)) Ψ), (C.b (x_3, x_5)) ((C.b (x_2, x_4)) Ψ)⟫)) = en2
  simp only [en2, ep, sum_range (n := no 1), sum_range (n := 2), G]; sc
  --> x✝⁷ : Fin (no 1);  x✝⁶ : x✝⁷ ∈ univ;  x✝⁵ : Fin (no 1);  x✝⁴ : x✝⁵ ∈ univ;  x✝³ : Fin (no 1)
  --> x✝² : x✝³ ∈ univ;  x✝¹ : Fin (no 1);  x✝ : x✝¹ ∈ univ  ⊢ (long)
  unfold V4; split_ifs with a b b
  --> a : xr (oc 1 ↑x✝⁷) (oc 1 ↑x✝³) = xr (oc 1 ↑x✝⁵) (oc 1 ↑x✝¹)
  --> b : xr (oc 1 ↑x✝⁷) (oc 1 ↑x✝³) = xr (oc 1 ↑x✝⁵) (oc 1 ↑x✝¹) ∧ 0 < w2 (↑x✝⁷ + ↑x✝³) (↑x✝⁵ + ↑x✝¹) * w2 (↑x✝⁷ + ↑x✝⁵) (↑x✝³ + ↑x✝¹)
  --> ⊢ (long)
  · simp only [← mul_assoc, Nat.cast_mul]; congr 2; rw [JB, sum_comm]; refine sr fun j hj => ?_
    --> j : ℕ;  hj : j < sz (xr (oc 1 ↑x✝⁷) (oc 1 ↑x✝³)) (2 * od 1)
    --> ⊢ ∑ x ∈ range (sz (xr (oc 1 ↑x✝⁷) (oc 1 ↑x✝³)) (2 * od 1)), dens 1 (↑x✝⁷) (↑x✝³) x * jj 1 (xr (oc 1 ↑x✝⁷) (oc 1 ↑x✝³)) x j * dens 1 (↑x✝⁵) (↑x✝¹) j = dJ (↑x✝⁷) (↑x✝³) j * dT (↑x✝⁵) (↑x✝¹) j
    rw [dT, ← a, if_pos hj, dJ, sum_mul]; /-> ⊢ … = ∑ i ∈ range (sz (xr (oc 1 ↑x✝⁷) (oc 1 ↑x✝³)) (2 * od 1)), dT (↑x✝⁷) (↑x✝³) i * jj 1 (xr (oc 1 ↑x✝⁷) (oc 1 ↑x✝³)) i j * dens 1 (↑x✝⁵) (↑x✝¹) j -/ exact sr fun i hi => by rw [dT, if_pos hi]
  --> a : xr (oc 1 ↑x✝⁷) (oc 1 ↑x✝³) = xr (oc 1 ↑x✝⁵) (oc 1 ↑x✝¹)
  --> b : ¬(xr (oc 1 ↑x✝⁷) (oc 1 ↑x✝³) = xr (oc 1 ↑x✝⁵) (oc 1 ↑x✝¹) ∧ 0 < w2 (↑x✝⁷ + ↑x✝³) (↑x✝⁵ + ↑x✝¹) * w2 (↑x✝⁷ + ↑x✝⁵) (↑x✝³ + ↑x✝¹))
  --> ⊢ ↑(w2 (↑x✝⁷ + ↑x✝³) (↑x✝⁵ + ↑x✝¹)) * (↑(w2 (↑x✝⁷ + ↑x✝⁵) (↑x✝³ + ↑x✝¹)) * (JB 1 (xr (oc 1 ↑x✝⁷) (oc 1 ↑x✝³)) (dens 1 ↑x✝⁷ ↑x✝³) (dens 1 ↑x✝⁵ ↑x✝¹) * ∑ x, ∑ x_1, gam (2 * ↑x✝⁷ + ↑x) (2 * ↑x✝⁵ + ↑x_1) (2 * ↑x✝³ + ↑x) (2 * ↑x✝¹ + ↑x_1))) = 0
  · rw [← mul_assoc, ← Nat.cast_mul, Nat.eq_zero_of_not_pos fun h => b ⟨a,h⟩]; /-> ⊢ ↑0 * (JB 1 (xr (oc 1 ↑x✝⁷) (oc 1 ↑x✝³)) (dens 1 ↑x✝⁷ ↑x✝³) (dens 1 ↑x✝⁵ ↑x✝¹) * ∑ x, ∑ x_1, gam (2 * ↑x✝⁷ + ↑x) (2 * ↑x✝⁵ + ↑x_1) (2 * ↑x✝³ + ↑x) (2 * ↑x✝¹ + ↑x_1)) = 0 -/ simp
  --> a : ¬xr (oc 1 ↑x✝⁷) (oc 1 ↑x✝³) = xr (oc 1 ↑x✝⁵) (oc 1 ↑x✝¹)
  --> b : xr (oc 1 ↑x✝⁷) (oc 1 ↑x✝³) = xr (oc 1 ↑x✝⁵) (oc 1 ↑x✝¹) ∧ 0 < w2 (↑x✝⁷ + ↑x✝³) (↑x✝⁵ + ↑x✝¹) * w2 (↑x✝⁷ + ↑x✝⁵) (↑x✝³ + ↑x✝¹)
  --> ⊢ ↑(w2 (↑x✝⁷ + ↑x✝³) (↑x✝⁵ + ↑x✝¹)) * (↑(w2 (↑x✝⁷ + ↑x✝⁵) (↑x✝³ + ↑x✝¹)) * (0 * ∑ x, ∑ x_1, gam (2 * ↑x✝⁷ + ↑x) (2 * ↑x✝⁵ + ↑x_1) (2 * ↑x✝³ + ↑x) (2 * ↑x✝¹ + ↑x_1))) = (↑(w2 (↑x✝⁷ + ↑x✝³) (↑x✝⁵ + ↑x✝¹) * w2 (↑x✝⁷ + ↑x✝⁵) (↑x✝³ + ↑x✝¹)) * ∑ j ∈ range (sz (xr (oc 1 ↑x✝⁷) (oc 1 ↑x✝³)) (2 * od 1)), dJ (↑x✝⁷) (↑x✝³) j * dT (↑x✝⁵) (↑x✝¹) j) * ∑ x, ∑ x_1, gam (2 * ↑x✝⁷ + ↑x) (2 * ↑x✝⁵ + ↑x_1) (2 * ↑x✝³ + ↑x) (2 * ↑x✝¹ + ↑x_1)
  · exact (a b.1).elim
  --> a : ¬xr (oc 1 ↑x✝⁷) (oc 1 ↑x✝³) = xr (oc 1 ↑x✝⁵) (oc 1 ↑x✝¹)
  --> b : ¬(xr (oc 1 ↑x✝⁷) (oc 1 ↑x✝³) = xr (oc 1 ↑x✝⁵) (oc 1 ↑x✝¹) ∧ 0 < w2 (↑x✝⁷ + ↑x✝³) (↑x✝⁵ + ↑x✝¹) * w2 (↑x✝⁷ + ↑x✝⁵) (↑x✝³ + ↑x✝¹))
  --> ⊢ ↑(w2 (↑x✝⁷ + ↑x✝³) (↑x✝⁵ + ↑x✝¹)) * (↑(w2 (↑x✝⁷ + ↑x✝⁵) (↑x✝³ + ↑x✝¹)) * (0 * ∑ x, ∑ x_1, gam (2 * ↑x✝⁷ + ↑x) (2 * ↑x✝⁵ + ↑x_1) (2 * ↑x✝³ + ↑x) (2 * ↑x✝¹ + ↑x_1))) = 0
  · simp
end Numerics
end
end

theorem main : Facts → Claim (-1.215202) ∧ ¬Claim (-0.970543) := by
  intro h
  --> h : Facts
  have : Fact Facts := ⟨h⟩
  refine bounds Numerics.bs0 Numerics.bs1 (by norm_num) (Numerics.lower (sub_le_iff_le_add.2 f_low)) fun p => ?_
  --> p : PosE (Numerics.bs 1) (-0.970543 - 3 * 18 ^ 2 / (5 * 10.3))  ⊢ False
  exact (lt_sub_iff_add_lt.2 f_up.2).not_ge ((le_div_iff₀ f_up.1).2 (Numerics.upper p))
```
